# Energy of adenine (C₅H₅N₅): bounds proved in Lean

## Problem

I want rigorous lower and upper bounds on the ground-state energy of adenine (C₅H₅N₅), in hartree. It has 70 electrons, whose total spin is free. The Hamiltonian is the nonrelativistic Coulomb one, with fixed point nuclei, and the energy includes their repulsion. The Lean file below gives their positions in bohr.

## Result

The exact value is between -491.492 and -464.25. The bounds differ by 5.5% of the size of the lower one.

## The claim in Lean 4

```lean
import Mathlib

open MeasureTheory

abbrev Space := EuclideanSpace ℝ (Fin 3)

/-- `N` quantum particles: their masses, their potential energy, and a condition on their wave function. -/
structure Particles (N : ℕ) where
  mass : Fin N → ℝ
  potential : (Fin N → Space) → ℝ
  Allowed : ((Fin N → Space) → ℝ) → Prop

def Particles.IsState {N : ℕ} (S : Particles N) (ψ : (Fin N → Space) → ℝ) : Prop :=
  ContDiff ℝ (⊤ : ℕ∞) ψ ∧ HasCompactSupport ψ ∧ S.Allowed ψ ∧ ∫ x, ψ x ^ 2 = 1

noncomputable def kinetic {N : ℕ} (mass : Fin N → ℝ) (ψ : (Fin N → Space) → ℝ)
    (x : Fin N → Space) : ℝ :=
  ∑ i, ∑ k, fderiv ℝ ψ x (Pi.single i (EuclideanSpace.single k 1)) ^ 2 / (2 * mass i)

noncomputable def Particles.energy {N : ℕ} (S : Particles N) (ψ : (Fin N → Space) → ℝ) : ℝ :=
  ∫ x, (kinetic S.mass ψ x + S.potential x * ψ x ^ 2)

noncomputable def Particles.groundEnergy {N : ℕ} (S : Particles N) : ℝ :=
  sInf (S.energy '' {ψ | S.IsState ψ})

/-- The Pauli principle for electrons, of which the first `up` have spin up and the rest spin down. -/
def Pauli {N : ℕ} (up : ℕ) (ψ : (Fin N → Space) → ℝ) : Prop :=
  ∀ i j : Fin N, i ≠ j → (i.val < up ↔ j.val < up) → ∀ x, ψ (x ∘ Equiv.swap i j) = -ψ x

/-- The Coulomb energy of electrons at `x`, among nuclei given as (charge, position). -/
noncomputable def coulomb {N : ℕ} (nuclei : List (ℝ × Space)) (x : Fin N → Space) : ℝ :=
  ∑ i, ((∑ j ∈ Finset.Iio i, 1 / ‖x i - x j‖) - (nuclei.map fun n => n.1 / ‖x i - n.2‖).sum)

/-- The Coulomb repulsion of the nuclei, with each pair counted once. -/
noncomputable def nuclearRepulsion : List (ℝ × Space) → ℝ
  | [] => 0
  | n :: rest => (rest.map fun m => n.1 * m.1 / ‖n.2 - m.2‖).sum + nuclearRepulsion rest

/-- `N` electrons, `up` of them with spin up, among fixed nuclei. -/
noncomputable def molecule (N up : ℕ) (nuclei : List (ℝ × Space)) : Particles N where
  mass _ := 1
  potential x := coulomb nuclei x + nuclearRepulsion nuclei
  Allowed := Pauli up

/-- The same particles, with a further condition on their wave function. -/
def Particles.restrict {N : ℕ} (S : Particles N) (P : ((Fin N → Space) → ℝ) → Prop) : Particles N :=
  { S with Allowed := fun ψ => S.Allowed ψ ∧ P ψ }

/-- The same particles, with `V` added to their potential energy. -/
def Particles.perturb {N : ℕ} (S : Particles N) (V : (Fin N → Space) → ℝ) : Particles N :=
  { S with potential := fun x => S.potential x + V x }

/-- The energy levels, by the min-max principle. They are counted from 0, with multiplicity. -/
noncomputable def Particles.level {N : ℕ} (S : Particles N) (k : ℕ) : ℝ :=
  sInf {E | ∃ ψ : Fin (k + 1) → (Fin N → Space) → ℝ, ∀ c : Fin (k + 1) → ℝ, ∑ a, c a ^ 2 = 1 →
    S.IsState (∑ a, c a • ψ a) ∧ S.energy (∑ a, c a • ψ a) ≤ E}

noncomputable def mean {N : ℕ} (f ψ : (Fin N → Space) → ℝ) : ℝ :=
  ∫ x, f x * ψ x ^ 2

/-- The value of `A` in the ground state, or its least value if there are several: the lower limit of
`A ψ` as the energy of `ψ` tends to the lowest. -/
noncomputable def Particles.groundValue {N : ℕ} (S : Particles N) (A : ((Fin N → Space) → ℝ) → ℝ) : ℝ :=
  sSup {a | ∃ ε > 0, ∀ ψ, S.IsState ψ → S.energy ψ ≤ S.groundEnergy + ε → a ≤ A ψ}

noncomputable def nuclei : List (ℝ × Space) :=
  [(7, !₂[-3.611, -3.326, 0]), (6, !₂[-2.334, -1.131, 0]), (7, !₂[-3.636, 1.031, 0]),
   (6, !₂[-2.395, 3.203, 0]), (7, !₂[0.068, 3.586, 0]), (6, !₂[1.378, 1.436, 0]),
   (7, !₂[3.929, 1.074, 0]), (6, !₂[4.293, -1.485, 0]), (7, !₂[2.214, -2.778, 0]),
   (6, !₂[0.321, -1.002, 0]), (1, !₂[-5.507, -3.291, 0]), (1, !₂[-2.652, -4.961, 0]),
   (1, !₂[-3.561, 4.883, 0]), (1, !₂[5.252, 2.438, 0]), (1, !₂[6.143, -2.312, 0])]

noncomputable def quantity : ℝ :=
  (molecule 70 35 nuclei).groundEnergy

def Claim (bound : ℝ) : Prop :=
  bound ≤ quantity
```

## Numerical facts

These assertions were checked in ball arithmetic. The proof assumes them, as the proposition `Facts` about exact real numbers, with their definitions in the namespace `Numerics`. A body of `...` stands for an array in the certificate.

```python
# Left out here: 68 repetitive lines, which define qm_gauss_derivative, qm_gauss_coefficient, qm_boys_down, qm_hermite_coulomb, qm_expansion, qm_product, qm_overlap, qm_slopes, qm_triple, qm_oscillator.

@table(15)
def NZ(a: Nat) -> Real:
    return real(7) if a==0 else real(6) if a==1 else real(7) if a==2 else real(6) if a==3 else real(7) if a==4 else real(6) if a==5 else real(7) if a==6 else real(6) if a==7 else real(7) if a==8 else real(6) if a==9 else real(1) if a==10 else real(1) if a==11 else real(1) if a==12 else real(1) if a==13 else real(1) if a==14 else real(0)
@table(15, 3)
def NX(a: Nat, k: Nat) -> Real:
    return (real(-3.611) if k==0 else real(-3.326) if k==1 else real(0)) if a==0 else (real(-2.334) if k==0 else real(-1.131) if k==1 else real(0)) if a==1 else (real(-3.636) if k==0 else real(1.031) if k==1 else real(0)) if a==2 else (real(-2.395) if k==0 else real(3.203) if k==1 else real(0)) if a==3 else (real(0.068) if k==0 else real(3.586) if k==1 else real(0)) if a==4 else (real(1.378) if k==0 else real(1.436) if k==1 else real(0)) if a==5 else (real(3.929) if k==0 else real(1.074) if k==1 else real(0)) if a==6 else (real(4.293) if k==0 else real(-1.485) if k==1 else real(0)) if a==7 else (real(2.214) if k==0 else real(-2.778) if k==1 else real(0)) if a==8 else (real(0.321) if k==0 else real(-1.002) if k==1 else real(0)) if a==9 else (real(-5.507) if k==0 else real(-3.291) if k==1 else real(0)) if a==10 else (real(-2.652) if k==0 else real(-4.961) if k==1 else real(0)) if a==11 else (real(-3.561) if k==0 else real(4.883) if k==1 else real(0)) if a==12 else (real(5.252) if k==0 else real(2.438) if k==1 else real(0)) if a==13 else (real(6.143) if k==0 else real(-2.312) if k==1 else real(0)) if a==14 else real(0)
Enn = sum((sum((NZ(a)*NZ(b)/sqrt(sum(((NX(a,k)-NX(b,k))**2) for k in range(3)))) for b in range(a))) for a in range(15))
def Red(a: Real, b: Real) -> Real:
    return a*b/(a+b)
def Ms(a: Real) -> Real:
    return sqrt(pi/a)**3
def Sf(m: Real, s: Real) -> Real:
    return 2*sqrt(m)/sqrt(pi)*boys(0,m*s) if s<0.000000001 else erf(sqrt(m*s))/sqrt(s)
def Ov(a: Real, b: Real, s: Real) -> Real:
    return Ms(a+b)*exp(-Red(a,b)*s)
def Ki(a: Real, b: Real, s: Real) -> Real:
    return Ov(a,b,s)*(Red(a,b)*(6-4*Red(a,b)*s))
def Co(a: Real, b: Real, s: Real) -> Real:
    return Ms(a)*Ms(b)*Sf(Red(a,b),s)
def Mz(a: Real, b: Real) -> Real:
    return 0 if a==0 else a*b

def HN() -> Nat: ...
def Hl(a: Nat) -> Real: ...
def HX(a: Nat, b: Nat) -> Real: ...
def HC(a: Nat, b: Nat) -> Real: ...
@table(HN())
def HA(p: Nat) -> Real:
    return exp(Hl(p))
@table(HN(), HN())
def HS(p: Nat, q: Nat) -> Real:
    return Ov(HA(p),HA(q),sum(((HX(p,k)-HX(q,k))**2) for k in range(3)))
@table(HN(), HN(), 3)
def HM(p: Nat, q: Nat, k: Nat) -> Real:
    return (HA(p)*HX(p,k)+HA(q)*HX(q,k))/(HA(p)+HA(q))
@table(HN(), HN())
def HE(p: Nat, q: Nat) -> Real:
    return HA(p)+HA(q)
@table(35, 35)
def HW(i: Nat, j: Nat) -> Real:
    return sum((HC(j,p)*sum((HS(p,q)*HC(i,q)) for q in range(HN()))) for p in range(HN()))-sum((HW(k,j)*HW(k,i)/HW(k,k)) for k in range(i))
@table(35, HN())
def HU(i: Nat, p: Nat) -> Real:
    return (HC(i,p)-sum((HW(k,i)/sqrt(HW(k,k))*HU(k,p)) for k in range(i)))/sqrt(HW(i,i))
@table(HN(), HN())
def HP(p: Nat, q: Nat) -> Real:
    return sum((HU(i,p)*HU(i,q)) for i in range(35))
def HH(p: Nat, q: Nat) -> Real:
    return Ki(HA(p),HA(q),sum(((HX(p,k)-HX(q,k))**2) for k in range(3)))/2-sum((NZ(a)*(HS(p,q)*Sf(HE(p,q),sum(((HM(p,q,k)-NX(a,k))**2) for k in range(3))))) for a in range(15))
@table(HN(), HN())
def HT(p: Nat, q: Nat) -> Real:
    return (1 if q==p else 2)*HS(p,q)
@table(HN(), HN())
def HB(p: Nat, q: Nat) -> Real:
    return 2*sqrt(HE(p,q))/sqrt(pi)
Heps = 0.0000000005
def HQ(p: Nat, q: Nat, r: Nat, s: Nat) -> Real:
    t=HT(p,q)*HT(r,s)*(4*HP(p,q)*HP(r,s)-HP(p,s)*HP(q,r)-HP(q,s)*HP(p,r))
    return abs(t)*HB(p,q) if abs(t)<Heps else t*Sf(Red(HE(p,q),HE(r,s)),sum(((HM(p,q,k)-HM(r,s,k))**2) for k in range(3)))
@table(HN(), HN())
def HR(p: Nat, r: Nat) -> Real:
    return sum((sum((HQ(p,q,r,s)) for s in range(r+1))) for q in range(p+1)) if r<=p else 0
assert all((0<HW(i,i)) for i in range(35))
Eup = Enn+sum((sum(((HP(p,q)+HP(p,q))*HH(p,q)) for q in range(HN()))) for p in range(HN()))+sum((sum(((1 if r==p else 2)*HR(p,r)) for r in range(p+1))) for p in range(HN()))/2

def RQd(a: Nat, b: Nat) -> Real: ...
def RBl(a: Nat, b: Nat) -> Real: ...
def RD(a: Nat, b: Nat) -> Real: ...
def RB(a: Nat, b: Nat) -> Real: ...
def RR(a: Nat) -> Real: ...
def RT(a: Nat) -> Real: ...
def E0l() -> Real: ...
def Cl(a: Nat) -> Real: ...
def CXd(a: Nat, b: Nat) -> Real: ...
def CN() -> Nat: ...
def UCd(a: Nat) -> Real: ...
def Hh() -> Real: ...
def Ud(a: Nat) -> Real: ...
E0 = exp(E0l())
@table(16, 3)
def RE(g: Nat, k: Nat) -> Real:
    return exp(RBl(g,k)) if g<15 else E0
@table(16, 3)
def RQ(g: Nat, k: Nat) -> Real:
    return abs(RQd(g,k)) if g<15 else (1 if k==2 else 0)
@table(16, 3)
def RV(g: Nat, k: Nat) -> Real:
    return Red(E0,RE(g,k))
def RU(g: Nat, r: Real) -> Real:
    return sum((RQ(g,k)*(1/r-Sf(RV(g,k),r**2))) for k in range(3))
def RM(a: Nat) -> Nat: ...
def RG(g: Nat, i: Nat) -> Real:
    return abs(RR(g))*(i/300000)**2
assert all((0<RM(g) and 0<RR(g) and sqrt(RV(g,2))<=RT(g) and RB(g,0)+RT(g)**2<=0 and all((RB(g,0)<=RB(g,m)) for m in range(RM(g))) and 1<=RQ(g,2)*(2/sqrt(pi)*(RT(g)-sqrt(RV(g,2))))*exp(-(RB(g,0)+RT(g)**2)*RR(g)**2)*sum((RD(g,m) if m==0 else min(RD(g,m),0)*exp(-(RB(g,m)-RB(g,0))*RR(g)**2)) for m in range(RM(g)))) for g in range(16))
def RP(g: Nat, u: Real, v: Real) -> Real:
    return sum((RD(g,m)*exp(-RB(g,m)*(v if 0<=RD(g,m)*RB(g,m) else u))) for m in range(RM(g)))
assert all((all((1<=RU(g,RG(g,i+1))*RP(g,RG(g,i)**2,RG(g,i+1)**2)) for i in range(300000))) for g in range(16))
@table(CN())
def CA(j: Nat) -> Real:
    return exp(Cl(j))
@table(CN(), 3)
def CX(j: Nat, k: Nat) -> Real:
    return NX(j//18,k) if j<270 else CXd(j,k)
def UG(i: Nat) -> Real:
    return 0.000001*1.002**i
assert all((sum((RQ(g,k)) for k in range(3))*UG(0)<=abs(Hh()) and RU(g,UG(8600))<=abs(Ud(g)) and all((RU(g,UG(i))<=sum((abs(UCd(g*18+k))*exp(-CA(g*18+k)*UG(i+1)**2)) for k in range(18))+abs(Hh())/UG(i+1)**2+abs(Ud(g))) for i in range(8600))) for g in range(15))

def WN() -> Nat: ...
def WK() -> Nat: ...
def Wal(a: Nat, b: Nat) -> Real: ...
def Cc(a: Nat) -> Real: ...
def All() -> Real: ...
def Btl() -> Real: ...
def Ctl() -> Real: ...
def VB(a: Nat) -> Real: ...
Al = exp(All())
Bt = exp(Btl())
Ct = exp(Ctl())
def CM() -> Nat: ...
def CI(a: Nat) -> Nat: ...
@table(CN())
def CC(j: Nat) -> Real:
    return sum((exp(Cc(i)) if CI(i)==j else 0) for i in range(CM()))
def VN(l: Nat) -> Nat:
    return 100 if l==2 else CN()
def KN(a: Nat) -> Nat: ...
def KI(a: Nat, b: Nat) -> Nat: ...
def KC(a: Nat, b: Nat) -> Nat: ...
def KK() -> Nat: ...
def KB(a: Nat) -> Real: ...
def KR(a: Nat) -> Nat: ...
@table(3, CN())
def VA(l: Nat, j: Nat) -> Real:
    return Bt if l==2 else CA(j)
@table(3, CN(), 3)
def VX(l: Nat, j: Nat, k: Nat) -> Real:
    return (NX(j//10%10,k)+NX(j%10,k))/2 if l==2 else CX(j,k)
@table(3, CN())
def VC(l: Nat, j: Nat) -> Real:
    return (0 if j//10%10==j%10 else exp(-Bt/4*sum(((NX(j//10%10,k)-NX(j%10,k))**2) for k in range(3)))/Ct) if l==2 else CC(j)/(2*CA(j)) if l==1 else ((1+1/Al)*abs(UCd(j)) if j<270 else sum((1/exp(Wal(j-270,s))/2) for s in range(2)) if j<270+WN() else 0)-CC(j)
def Vtop(a: Real, h: Real, x: Real, y: Real, z: Real) -> Real:
    return exp(-a*(max(abs(x)-h,0)**2+max(abs(y)-h,0)**2+max(abs(z)-h,0)**2))
def Vw(c: Real, a: Real, h: Real, x: Real, y: Real, z: Real) -> Real:
    q=a*(x*x+y*y+z*z)
    return 0 if 9<q else (0 if 1<(2*a*h*(abs(x)+abs(y)+abs(z)) if 0<c else 3*a*h*h) else c*exp(-q))
def Vk(c: Real, a: Real, h: Real, x: Real, y: Real, z: Real, w: Real) -> Real:
    return (c*Vtop(a,h,x,y,z) if 0<c else 0) if w==0 else w*(1+(2*a*h*(abs(x)+abs(y)+abs(z)))**2 if 0<c else 1-3*a*h*h)
def Vcell(l: Nat, b: Nat, h: Real, x: Real, y: Real, z: Real) -> Real:
    @table(KN(b))
    def w(i: Nat) -> Real:
        j=KI(b,i)
        return Vw(VC(l,j),VA(l,j),h,x-VX(l,j,0),y-VX(l,j,1),z-VX(l,j,2))
    def g(k: Nat, t: Real) -> Real:
        return sum((0 if w(j)==0 else w(j)*VA(l,KI(b,j))*(t-VX(l,KI(b,j),k))) for j in range(KN(b)))
    return sum((Vk(VC(l,KI(b,j)),VA(l,KI(b,j)),h,x-VX(l,KI(b,j),0),y-VX(l,KI(b,j),1),z-VX(l,KI(b,j),2),w(j))) for j in range(KN(b)))+2*h*(abs(g(0,x))+abs(g(1,y))+abs(g(2,z)))
def Vrec(n: Nat, l: Nat, b: Nat, h: Real, x: Real, y: Real, z: Real) -> Nat:
    return 1 if n==0 else 0 if Vcell(l,b,h,x,y,z)<=KB(b) else sum((Vrec(n-1,l,b,h/2,x+h*(real(j%2)-1/2),y+h*(real(j//2%2)-1/2),z+h*(real(j//4)-1/2))) for j in range(8))
def Vfar(l: Nat, b: Nat, h: Real, x: Real, y: Real, z: Real) -> Real:
    return sum((Vk((1-real(sum((1 if KI(b,i)==j else 0) for i in range(KN(b)))))*VC(l,j),VA(l,j),h,x-VX(l,j,0),y-VX(l,j,1),z-VX(l,j,2),0)) for j in range(VN(l)))
def KL(a: Nat) -> Nat: ...
def KX(a: Nat, b: Nat) -> Real: ...
def KH(a: Nat) -> Real: ...
assert all((all((KI(b,i)<VN(KL(b))) for i in range(KN(b))) and Vfar(KL(b),b,KH(b),KX(b,0),KX(b,1),KX(b,2))+KB(b)<=VB(KL(b)) and Vrec(25,KL(b),b,KH(b),KX(b,0),KX(b,1),KX(b,2))==0) for b in range(KK()))
def Vout(n: Nat, l: Nat, b: Nat, h: Real, x: Real, y: Real, z: Real) -> Nat:
    return 1 if n==0 else (0 if KL(b)==l and KH(b)==h and KX(b,0)==x and KX(b,1)==y and KX(b,2)==z else 1) if b<KK() else sum((Vout(n-1,l,KC(b-KK(),j),h/2,x+h*(real(j%2)-1/2),y+h*(real(j//2%2)-1/2),z+h*(real(j//4)-1/2))) for j in range(8))
assert all((all((all((abs(VX(l,j,k))<=20) for k in range(3))) for j in range(VN(l))) and sum((max(VC(l,j),0)*exp(-VA(l,j)*400)) for j in range(VN(l)))<=VB(l) and Vout(30,l,KR(l),40,0,0,0)==0) for l in range(3))
assert VB(2)<=2 and 270+WN()<=CN()

def BN() -> Nat: ...
def PN() -> Nat: ...
def AN() -> Nat: ...
def Bl(a: Nat) -> Real: ...
def Bs(a: Nat) -> Nat: ...
def Bc(a: Nat) -> Nat: ...
def Pc(a: Nat) -> Real: ...
def Pa(a: Nat) -> Nat: ...
def Po(a: Nat, b: Nat) -> Real: ...
@table(BN())
def BA(f: Nat) -> Real:
    return exp(Bl(f))
@table(PN(), 3)
def PX(i: Nat, k: Nat) -> Real:
    return NX(Pa(i),k)+Po(i,k)
@table(PN(), PN())
def DD(i: Nat, j: Nat) -> Real:
    return sum(((PX(i,k)-PX(j,k))**2) for k in range(3))
@table(CN(), PN())
def DC(l: Nat, i: Nat) -> Real:
    return sum(((CX(l,k)-PX(i,k))**2) for k in range(3))
@table(BN(), BN())
def SS(f: Nat, g: Nat) -> Real:
    return sum((Pc(Bs(f)+i)*sum((Pc(Bs(g)+j)*Ov(BA(f),BA(g),DD(Bs(f)+i,Bs(g)+j))) for j in range(Bc(g)))) for i in range(Bc(f)))
@table(BN(), BN())
def TT(f: Nat, g: Nat) -> Real:
    return sum((Pc(Bs(f)+i)*sum((Pc(Bs(g)+j)*Ki(BA(f),BA(g),DD(Bs(f)+i,Bs(g)+j))) for j in range(Bc(g)))) for i in range(Bc(f)))
@table(BN(), BN())
def JJ(f: Nat, g: Nat) -> Real:
    return sum((Pc(Bs(f)+i)*sum((Pc(Bs(g)+j)*Co(BA(f),BA(g),DD(Bs(f)+i,Bs(g)+j))) for j in range(Bc(g)))) for i in range(Bc(f)))
def Tri(c: Real, l: Nat, f: Nat, g: Nat) -> Real:
    p=c+(BA(f)+BA(g))
    u=-BA(f)*BA(g)/p
    v=c*BA(f)/p
    w=c*BA(g)/p
    return Ms(p)*sum((Pc(Bs(f)+i)*sum((Pc(Bs(g)+j)*exp(u*DD(Bs(f)+i,Bs(g)+j)-v*DC(l,Bs(f)+i)-w*DC(l,Bs(g)+j))) for j in range(Bc(g)))) for i in range(Bc(f)))
def Up1(a: Nat, p: Real, s: Real) -> Real:
    u=Sf(p,s)
    return sum((RQ(a,k)*(u-Sf(Red(p,RV(a,k)),s))) for k in range(3))
def UUf(f: Nat, g: Nat) -> Real:
    return sum((Pc(Bs(f)+i)*sum((Pc(Bs(g)+j)*(Ov(BA(f),BA(g),DD(Bs(f)+i,Bs(g)+j))* sum((Up1(a,BA(f)+BA(g),sum((((BA(f)*PX(Bs(f)+i,k)+BA(g)*PX(Bs(g)+j,k))/(BA(f)+BA(g))-NX(a,k))**2) for k in range(3)))) for a in range(15)))) for j in range(Bc(g)))) for i in range(Bc(f)))
@table(BN(), BN())
def UUh(f: Nat, g: Nat) -> Real:
    return UUf(f,g) if g<=f else 0
@table(BN(), BN())
def UU(f: Nat, g: Nat) -> Real:
    return UUh(f,g) if g<=f else UUh(g,f)

def ZZ(a: Nat, b: Nat) -> Real: ...
def L1(a: Nat, b: Nat) -> Real: ...
def L2(a: Nat, b: Nat) -> Real: ...
def Th() -> Real: ...
def Fm() -> Nat: ...
def Fi(a: Nat, b: Nat) -> Nat: ...
def FC(a: Nat, b: Nat, c: Nat) -> Real: ...
@table(BN(), BN())
def ZT(k: Nat, i: Nat) -> Real:
    return sum((Mz(ZZ(k,j),TT(i,j))) for j in range(BN()))
assert psd(BN(),lambda a,b:(1 if a==b else 0)-sum((Mz(ZZ(a,i),ZT(b,i))) for i in range(BN())))
@table(BN(), BN())
def ZS(a: Nat, k: Nat) -> Real:
    return sum((Mz(ZZ(k,j),SS(a,j))) for j in range(BN()))
def GBf(a: Nat, b: Nat) -> Real:
    return JJ(a,b)/(4*pi)-sum((ZS(a,k)*ZS(b,k)) for k in range(BN()))
@table(BN(), BN())
def GBh(a: Nat, b: Nat) -> Real:
    return GBf(a,b) if b<=a else 0
@table(BN(), BN())
def GB(a: Nat, b: Nat) -> Real:
    return GBh(a,b) if b<=a else GBh(b,a)
@table(BN(), BN())
def LG(k: Nat, i: Nat) -> Real:
    return sum((Mz(L1(k,j),GB(i,j))) for j in range(BN()))
assert psd(BN(),lambda a,b:(1 if a==b else 0)-sum((Mz(L1(a,i),LG(b,i))) for i in range(BN())))
@table(BN(), BN())
def LS(k: Nat, i: Nat) -> Real:
    return sum((Mz(L2(k,j),SS(i,j))) for j in range(BN()))
assert psd(BN(),lambda a,b:(1 if a==b else 0)-sum((Mz(L2(a,i),LS(b,i))) for i in range(BN())))
@table(CM(), BN())
def CS(l: Nat, f: Nat) -> Real:
    return sum((Pc(Bs(f)+i)*Ov(CA(CI(l)),BA(f),DC(CI(l),Bs(f)+i))) for i in range(Bc(f)))
@table(CM(), BN())
def ZC(a: Nat, k: Nat) -> Real:
    return sum((Mz(ZZ(k,j),CS(a,j))) for j in range(BN()))
def GCf(a: Nat, b: Nat) -> Real:
    return Co(CA(CI(a)),CA(CI(b)),sum(((CX(CI(a),k)-CX(CI(b),k))**2) for k in range(3)))/(4*pi)-sum((ZC(a,k)*ZC(b,k)) for k in range(BN()))
@table(CM(), CM())
def GCh(a: Nat, b: Nat) -> Real:
    return GCf(a,b) if b<=a else 0
@table(CM(), CM())
def GC(a: Nat, b: Nat) -> Real:
    return GCh(a,b) if b<=a else GCh(b,a)
assert 0<Th() and all((CI(i)<CN()) for i in range(CM())) and psd(CM(),lambda a,b:(Th()*Ms(CA(CI(a)))/exp(Cc(a)) if a==b else 0)-GC(a,b))
assert all((all((Fi(g,i)<BN() and all((0<RB(g,m)+2*BA(Fi(g,i))) for m in range(RM(g)))) for i in range(Fm()))) for g in range(15))
def FPf(g: Nat, i: Nat, j: Nat) -> Real:
    return sum((RD(g,m)*Tri(RB(g,m),g*18,Fi(g,i),Fi(g,j))) for m in range(RM(g)))
@table(15, Fm(), Fm())
def FPh(g: Nat, i: Nat, j: Nat) -> Real:
    return FPf(g,i,j) if j<=i else 0
@table(15, Fm(), Fm())
def FP(g: Nat, i: Nat, j: Nat) -> Real:
    return FPh(g,i,j) if j<=i else FPh(g,j,i)
@table(BN(), 15, Fm())
def FQ(b: Nat, g: Nat, i: Nat) -> Real:
    return sum((Mz(FC(b,g,j),FP(g,i,j))) for j in range(Fm()))
@table(BN(), BN())
def FR(a: Nat, b: Nat) -> Real:
    return sum((sum((Mz(FC(a,g,i),FQ(b,g,i))) for i in range(Fm()))) for g in range(15))
@table(BN(), BN())
def FD(a: Nat, b: Nat) -> Real:
    return sum((sum((FC(b,g,i) if Fi(g,i)==a else 0) for i in range(Fm()))) for g in range(15))
Tw = 1/2-Th()-VB(1)-(1+1/Al)*60*abs(Hh())
Dw = VB(0)+(1+1/Al)*sum((abs(Ud(g))) for g in range(15))

def Wl(a: Nat) -> Real: ...
@table(WN())
def Wt(l: Nat) -> Real:
    return exp(Wl(l))
@table(WN())
def Wh(l: Nat) -> Real:
    return E0*CA(270+l)/(E0-CA(270+l))
@table(WN())
def Wf(l: Nat) -> Real:
    return Ms(E0)/Ms(E0+Wh(l))
assert all((CA(270+l)<E0) for l in range(WN()))
assert psd(WN(),lambda i,j:(1/Wt(i) if i==j else 0)-Wf(i)*Wf(j)*Ki(Wh(i),Wh(j),sum(((CX(270+i,k)-CX(270+j,k))**2) for k in range(3)))/(4*pi))
assert all((sum((RQ(a,k)) for k in range(3))==NZ(a)) for a in range(15))
Eref = sum((RQ(a//3,a%3)*sum((RQ(b//3,b%3)*Sf(Red(RE(a//3,a%3),RE(b//3,b%3)),sum(((NX(a//3,k)-NX(b//3,k))**2) for k in range(3)))) for b in range(45))) for a in range(45))/2+70*sqrt(Red(E0,E0))/sqrt(pi)

def Wm(a: Nat) -> Nat: ...
def Wn(a: Nat) -> Nat: ...
def WM() -> Nat: ...
def WF() -> Nat: ...
def Wi(a: Nat, b: Nat) -> Nat: ...
def Wj(a: Nat, b: Nat) -> Nat: ...
def Wv(a: Nat, b: Nat, c: Nat, d: Nat) -> Real: ...
def Wu(a: Nat, b: Nat, c: Nat, d: Nat) -> Real: ...
def Wel(a: Nat) -> Real: ...
def Wpl(a: Nat, b: Nat) -> Real: ...
assert all((all((Wi(l,i)<BN()) for i in range(Wm(l))) and all((Wj(l,i)<BN() and CA(270+l)<2*BA(Wj(l,i))) for i in range(Wn(l))) and sum((exp(Wpl(l,k))) for k in range(WK()))<=1) for l in range(WN()))
@table(WN(), BN(), WM())
def WG(l: Nat, a: Nat, i: Nat) -> Real:
    return Tri(CA(270+l),270+l,a,Wi(l,i)) if i<Wm(l) else 0
def WPf(l: Nat, i: Nat, j: Nat) -> Real:
    return Tri(-CA(270+l),270+l,Wj(l,i),Wj(l,j)) if i<Wn(l) and j<Wn(l) else 0
@table(WN(), WF(), WF())
def WPh(l: Nat, i: Nat, j: Nat) -> Real:
    return WPf(l,i,j) if j<=i else 0
def WP(l: Nat, i: Nat, j: Nat) -> Real:
    return WPh(l,i,j) if j<=i else WPh(l,j,i)
@table(WN(), 2, WK(), BN())
def WA(l: Nat, s: Nat, k: Nat, a: Nat) -> Real:
    return sum((Wv(l,s,k,i)*WG(l,a,i)) for i in range(Wm(l)))
@table(WN(), 2, WK(), BN())
def WB(l: Nat, s: Nat, k: Nat, a: Nat) -> Real:
    return sum((Wu(l,s,k,i)*SS(a,Wj(l,i))) for i in range(Wn(l)))
@table(WN(), 2, WK(), WM())
def WS(l: Nat, s: Nat, k: Nat, i: Nat) -> Real:
    return sum((Wv(l,s,k,j)*SS(Wi(l,i),Wi(l,j))) for j in range(Wm(l)))
@table(WN(), 2, WK(), WK())
def WO(l: Nat, s: Nat, k: Nat, j: Nat) -> Real:
    return sum((Wv(l,s,k,i)*WS(l,s,j,i)) for i in range(Wm(l)))
@table(WN(), 2, WK(), WF())
def WQ(l: Nat, s: Nat, k: Nat, i: Nat) -> Real:
    return sum((Wu(l,s,k,j)*WP(l,i,j)) for j in range(Wn(l)))
@table(WN(), 2, WK(), WK())
def WR(l: Nat, s: Nat, k: Nat, j: Nat) -> Real:
    return sum((Wv(l,s,k,i)*WA(l,s,j,Wi(l,i))) for i in range(Wm(l)))-2*sum((Wv(l,s,k,i)*WB(l,s,j,Wi(l,i))) for i in range(Wm(l)))+sum((Wu(l,s,k,i)*WQ(l,s,j,i)) for i in range(Wn(l)))
def Wsg(l: Nat, s: Nat) -> Real:
    return -Wt(l) if s==0 else Wt(l)
@table(WN(), 2, WK(), WK())
def WC(l: Nat, s: Nat, k: Nat, j: Nat) -> Real:
    return Wsg(l,s)*((1+exp(Wel(l)))/2*WO(l,1-s,k,j)-(s*(2+exp(Wel(l))+1/exp(Wel(l)))/exp(Wpl(l,k))*WO(l,0,k,k) if k==j else 0))
@table(WN(), 2, WK(), WK())
def WE(l: Nat, s: Nat, k: Nat, j: Nat) -> Real:
    return exp(Wal(l,s))*Wsg(l,s)**2/2*WR(l,1-s,k,j)
@table(BN(), WN(), 2, WK())
def WD(a: Nat, l: Nat, s: Nat, k: Nat) -> Real:
    return sum((Wv(l,s,k,i) if Wi(l,i)==a else 0) for i in range(Wm(l)))
@table(BN(), WN())
def WH(a: Nat, l: Nat) -> Real:
    return sum((sum((abs(WD(a,l,s,k))) for k in range(WK()))) for s in range(2))
@table(BN(), WN(), 2, WK())
def WY(a: Nat, l: Nat, s: Nat, k: Nat) -> Real:
    return Wsg(l,s)*sum((Wu(l,1-s,k,i) if Wj(l,i)==a else 0) for i in range(Wn(l)))+sum((WC(l,s,k,j)*WD(a,l,s,j)) for j in range(WK()))-sum((WE(l,s,k,j)*WD(a,l,s,j)) for j in range(WK()))
@table(BN(), WN(), 2, WK())
def WZ(a: Nat, l: Nat, s: Nat, k: Nat) -> Real:
    return Wsg(l,s)*(WA(l,1-s,k,a)-WB(l,1-s,k,a))
@table(BN(), BN())
def WMM(a: Nat, b: Nat) -> Real:
    return sum((0 if WH(a,l)==0 else sum((sum((WD(a,l,s,k)*WY(b,l,s,k)) for k in range(WK()))) for s in range(2))) for l in range(WN()))
@table(BN(), BN())
def WNN(a: Nat, b: Nat) -> Real:
    return sum((0 if WH(a,l)==0 else sum((sum((WD(a,l,s,k)*WZ(b,l,s,k)) for k in range(WK()))) for s in range(2))) for l in range(WN()))

def AL(a: Nat, b: Nat) -> Real: ...
def AQ(a: Nat, b: Nat, c: Nat) -> Real: ...
def AG(a: Nat, b: Nat, c: Nat) -> Real: ...
def AT(a: Nat, b: Nat, c: Nat) -> Real: ...
def Ael(a: Nat) -> Nat: ...
A2 = AN()*AN()
def G2(p: Real, q: Real, c: Real, u: Real, v: Real, t: Real, k: Real) -> Real:
    d=p*q-c*c
    h=pi/sqrt(d)
    return h**3*exp((q*u+p*v+2*c*t)/d-k)
def AP() -> Nat: ...
@table(A2, AP(), AP(), 3)
def AV(p: Nat, i: Nat, j: Nat, k: Nat) -> Real:
    return BA(p//AN())*Po(Bs(p//AN())+i,k)+BA(p%AN())*Po(Bs(p%AN())+j,k)
@table(A2, AP(), AP())
def AK(p: Nat, i: Nat, j: Nat) -> Real:
    return BA(p//AN())*sum((Po(Bs(p//AN())+i,k)**2) for k in range(3))+BA(p%AN())*sum((Po(Bs(p%AN())+j,k)**2) for k in range(3))
def G3(p: Nat, q: Nat, u: Real, v: Real, t: Real, k: Real) -> Real:
    return sum((RD(15,m)*sum(((1 if e==0 else Ct)*G2(BA(p//AN())+BA(p%AN())+RB(15,m)-e*Bt/4,BA(q//AN())+BA(q%AN())+RB(15,m)-e*Bt/4,RB(15,m)+e*Bt/4,u,v,t,k)) for e in range(2))) for m in range(RM(15)))
def G4(p: Nat, q: Nat) -> Real:
    return sum((Pc(Bs(p//AN())+i)*sum((Pc(Bs(p%AN())+j)*sum((Pc(Bs(q//AN())+r)*sum((Pc(Bs(q%AN())+s)* G3(p,q,sum((AV(p,i,j,k)**2) for k in range(3)),sum((AV(q,r,s,k)**2) for k in range(3)),sum((AV(p,i,j,k)*AV(q,r,s,k)) for k in range(3)),AK(p,i,j)+AK(q,r,s))) for s in range(Bc(q%AN())))) for r in range(Bc(q//AN())))) for j in range(Bc(p%AN())))) for i in range(Bc(p//AN())))
def G7(p: Nat, q: Nat, m: Nat, e: Nat, w: Nat) -> Real:
    a=BA(p//AN())+BA(p%AN())+RB(15,m)-e*Bt/4
    b=BA(q//AN())+BA(q%AN())+RB(15,m)-e*Bt/4
    c=RB(15,m)+e*Bt/4
    d=a*b-c*c
    return RD(15,m)*(1 if e==0 else Ct)*(pi/sqrt(d))**3 if w==0 else b/d if w==1 else a/d if w==2 else 2*c/d
def G6(p: Nat, q: Nat) -> Real:
    @table(RM(15),2,4)
    def c(m: Nat, e: Nat, w: Nat) -> Real:
        return G7(p,q,m,e,w)
    def f(u: Real, v: Real, t: Real, z: Real) -> Real:
        return sum((sum((c(m,e,0)*exp(c(m,e,1)*u+c(m,e,2)*v+c(m,e,3)*t-z)) for e in range(2))) for m in range(RM(15)))
    return sum((Pc(Bs(p//AN())+i)*sum((Pc(Bs(p%AN())+j)*sum((Pc(Bs(q//AN())+r)*sum((Pc(Bs(q%AN())+s)*f(sum((AV(p,i,j,k)**2) for k in range(3)),sum((AV(q,r,s,k)**2) for k in range(3)),sum((AV(p,i,j,k)*AV(q,r,s,k)) for k in range(3)),AK(p,i,j)+AK(q,r,s))) for s in range(Bc(q%AN())))) for r in range(Bc(q//AN())))) for j in range(Bc(p%AN())))) for i in range(Bc(p//AN())))
def G5f(p: Nat, q: Nat) -> Real:
    return G6(p,q) if p%AN()<=p//AN() and q%AN()<=q//AN() else 0
@table(A2, A2)
def G5h(p: Nat, q: Nat) -> Real:
    return G5f(p,q) if q<=p else 0
@table(A2, A2)
def G5(p: Nat, q: Nat) -> Real:
    return G5h(p,q) if q<=p else G5h(q,p)
@table(A2, A2)
def GG(p: Nat, q: Nat) -> Real:
    return G5(max(p//AN(),q//AN())*AN()+min(p//AN(),q//AN()),max(p%AN(),q%AN())*AN()+min(p%AN(),q%AN()))
@table(A2, A2)
def GLm(k: Nat, i: Nat) -> Real:
    return sum((Mz(AL(k,j),GG(i,j))) for j in range(A2))
@table(A2, A2)
def ALt(i: Nat, k: Nat) -> Real:
    return AL(k,i)
def AYf(i: Nat, j: Nat) -> Real:
    return sum((Mz(ALt(i,k),ALt(j,k))) for k in range(A2))
@table(A2, A2)
def AYh(i: Nat, j: Nat) -> Real:
    return AYf(i,j) if j<=i else 0
@table(A2, A2)
def AY(i: Nat, j: Nat) -> Real:
    return AYh(i,j) if j<=i else AYh(j,i)
def AX0(e: Nat, a: Nat, b: Nat, c: Nat, d: Nat) -> Real:
    return AQ(e,a*AN()+b,c*AN()+d)+AG(e,c*AN()+a,b*AN()+d)-AT(e,d*AN()+a,b*AN()+c)-AT(e,c*AN()+a,b*AN()+d)/2
def AX(e: Nat, a: Nat, b: Nat, c: Nat, d: Nat) -> Real:
    return (AX0(e,a,b,c,d)+AX0(e,b,a,d,c))/2
def AZf(a: Nat, b: Nat) -> Real:
    return sum((Mz(AL(a,i),GLm(b,i))) for i in range(A2))
@table(A2, A2)
def AZh(a: Nat, b: Nat) -> Real:
    return AZf(a,b) if b<=a else 0
@table(A2, A2)
def AZ(a: Nat, b: Nat) -> Real:
    return AZh(a,b) if b<=a else AZh(b,a)
assert all((Ael(a)<2 and all((Bl(a*AN()+f)==Bl(f) and Bc(a*AN()+f)==Bc(f) and all((Pc(Bs(a*AN()+f)+i)==Pc(Bs(f)+i) and Pa(Bs(a*AN()+f)+i)==a and all((Po(Bs(a*AN()+f)+i,k)==Po(Bs(f)+i,k)) for k in range(3))) for i in range(Bc(f)))) for f in range(AN()))) for a in range(10))
assert all((Bt/4<BA(f) and all((0<BA(f)+RB(15,m)) for m in range(RM(15)))) for f in range(AN()))
assert psd(A2,lambda a,b:(1 if a==b else 0)-AZ(a,b))
assert all((psd(A2,lambda p,q:AQ(e,p,q)) and psd(A2+1,lambda p,q:AG(e,p,q)) and psd(A2,lambda p,q:AT(e,p,q)) and psd(A2,lambda p,q:AY(p,q)/2-AX(e,p//AN(),p%AN(),q//AN(),q%AN()))) for e in range(2))
def AS(g: Nat, a: Nat, b: Nat) -> Real:
    return SS(g*AN()+a,g*AN()+b)
@table(10, AN(), AN())
def AM(g: Nat, a: Nat, b: Nat) -> Real:
    return sum((sum((AS(g,c,d)*(2*AQ(Ael(g),c*AN()+a,d*AN()+b)+2*AQ(Ael(g),a*AN()+c,b*AN()+d)-AQ(Ael(g),c*AN()+a,b*AN()+d)-AQ(Ael(g),a*AN()+c,d*AN()+b) -AG(Ael(g),c*AN()+a,d*AN()+b)-3/2*AT(Ael(g),c*AN()+a,d*AN()+b))) for d in range(AN()))) for c in range(AN()))-AG(Ael(g),a*AN()+b,A2)-AG(Ael(g),A2,a*AN()+b)
def AC(g: Nat) -> Real:
    return AG(Ael(g),A2,A2)+sum((sum((sum((sum((AQ(Ael(g),a*AN()+b,c*AN()+d)*(4*AS(g,a,c)*AS(g,b,d)-2*AS(g,a,d)*AS(g,b,c))) for d in range(AN()))) for c in range(AN()))) for b in range(AN()))) for a in range(AN()))

def Kap() -> Real: ...
def ON() -> Nat: ...
def OC(a: Nat, b: Nat) -> Real: ...
assert 0<=Tw and (0<=Dw and 2*Dw<=Kap()) and 10*AN()<=BN()
@table(BN(), BN())
def L1t(a: Nat, k: Nat) -> Real:
    return L1(k,a)
@table(BN(), BN())
def L2t(a: Nat, k: Nat) -> Real:
    return L2(k,a)
@table(BN(), BN())
def YY(a: Nat, b: Nat) -> Real:
    return Tw*sum((Mz(L1t(a,k),L1t(b,k))) for k in range(BN()))
@table(BN(), BN())
def YS(a: Nat, b: Nat) -> Real:
    return sum((Mz(YY(a,k),SS(b,k))) for k in range(BN()))
@table(BN(), BN())
def YR(b: Nat, a: Nat) -> Real:
    return YS(a,b)+(2+2*Al)*FD(a,b)
@table(BN(), BN())
def Mcc(a: Nat, b: Nat) -> Real:
    return 1/2*TT(a,b)-(1+Al)*UU(a,b)-2*Dw*SS(a,b)-Al*FR(a,b)+sum((SS(a,k)*YR(b,k)) for k in range(BN()))
@table(BN(), BN())
def Myc(a: Nat, b: Nat) -> Real:
    return WNN(a,b)-2*FD(a,b)-2*YS(a,b)
@table(BN(), BN())
def Myy(a: Nat, b: Nat) -> Real:
    return YY(a,b)+(Kap()-2*Dw)*sum((Mz(L2t(a,k),L2t(b,k))) for k in range(BN()))+WMM(a,b)+sum((OC(k,a)*OC(k,b)) for k in range(ON()))+sum((sum((sum((AM(g,i,j) if g*AN()+j==b else 0) for j in range(AN())) if g*AN()+i==a else 0) for i in range(AN()))) for g in range(10))
assert psd(BN()+BN(),lambda a,b:(Mcc(a,b) if b<BN() else 0) if a<BN() else (Myc(a-BN(),b) if b<BN() else Myy(a-BN(),b-BN())))
Elo = Enn-Eref-70*Kap()-sum((AC(g)) for g in range(10))-2*sum((sum((OC(k,a)*sum((OC(k,b)*SS(a,b)) for b in range(BN()))) for a in range(BN()))) for k in range(ON()))

assert show(Eup)< -464.25
assert -491.492<=show(Elo)
```

The certificate's arrays, by value or by size: BN = 752; PN = 1777; AN = 37; AP = 6; Bl: 752; Bs: 752; Bc: 752; Pc: 1777; Pa: 1777; Po: 1777 × 3; E0l = 0.5905605917848442; Btl = 1.7219627032759448; Ctl = -8.375032317896833; Ael = [1, 0, 1, 0, 1, 0, 1, 0, 1, 0]; RQd: 15 × 3; RBl: 15 × 3; RD: 16 × 34; RB: 16 × 34; RM = [26, 26, 26, 26, 26, 26, 26, 26, 26, 26, 15, 15, 15, 15, 15, 7]; RR = [9.0, 9.0, 9.0, 9.0, 9.0, 9.0, 9.0, 9.0, 9.0, 9.0, 9.0, 9.0, 9.0, 9.0, 9.0, 5.736842105263158]; RT: 16; UCd: 270; Hh = 0.00012; Ud = [2e-14, 2e-14, 2e-14, 2e-14, 2e-14, 2e-14, 2e-14, 2e-14, 2e-14, 2e-14, 2e-14, 2e-14, 2e-14, 2e-14, 2e-14]; Fm = 170; Fi: 15 × 170; FC: 752 × 15 × 170; ZZ: 752 × 752; L1: 752 × 752; L2: 752 × 752; AL: 1369 × 1369; AQ: 2 × 1369 × 1369; AG: 2 × 1370 × 1370; AT: 2 × 1369 × 1369; WN = 2; WK = 1; WM = 2; WF = 2; Wm = [2, 2]; Wn = [2, 2]; Wi = [[0, 1], [0, 1]]; Wj = [[45, 59], [748, 633]]; Wv: 2 × 2 × 1 × 2; Wu = [[[[-0.0, -0.0]], [[-0.0, -0.0]]], [[[0.0, -0.0]], [[0.0, -0.0]]]]; Wel = [0.0, 0.0]; Wpl = [[-9.999999722180686e-10], [-9.999999722180686e-10]]; Wl = [-9.210340371976182, -9.210340371976182]; CN = 3504; Cl: 3504; CXd: 3504 × 3; Cc: 3312; CI: 3312; CM = 3312; KK = 2621; KR = [2783, 2985, 2994]; KC: 374 × 8; KI: 2621 × 235; KN: 2621; KL: 2621; KX: 2621 × 3; KH: 2621; KB: 2621; VB = [1e-10, 0.2682900896681124, 2.0]; Th = 0.17203631447493356; All = 0.843970070294529; Wal = [[9.210340371976182, 9.210340371976182], [9.210340371976182, 9.210340371976182]]; Kap = 0.21425900400538458; ON = 39; OC: 39 × 752; HN = 205; Hl: 205; HX: 205 × 3; HC: 35 × 205.

The calls to `show` printed:

```text
[-464.3005871818374399154938 +/- 1.10e-12]
[-491.4914317838436344651131 +/- 2.33e-17]
```

## Proof

Comments that start with `-->` or `/->` are Lean's own output: what is new in the first goal and its hypotheses before the next tactic, apart from very long entries. In them, … is a subterm that hasn't changed since that goal or hypothesis was last shown.

```lean
-- Left out here: 1219 repetitive declarations (Config, unit, unitOf, …, Mx).
section
noncomputable section
namespace AD
open QM Real Finset Numerics
def dt (n : ℕ) (x y : Sq) : ℝ := ∑ i ∈ range n, x i * y i
def bl (n : ℕ) (A : Mx) (x y : Sq) : ℝ := dt n x fun i => dt n y (A i)
section
variable {n m : ℕ} {x y z : Sq} {A B : Mx} {t : ℝ}
lemma dt_def : ∑ i ∈ range n, x i * y i = dt n x y := rfl
lemma dt_comm : dt n x y = dt n y x := by simp only [dt, mul_comm]
lemma dt_congr (h : ∀ i < n, y i = z i) : dt n x y = dt n x z := sum_congr rfl fun i hi => by rw [h i (mem_range.1 hi)]
lemma dt_add : dt n x (fun i => y i + z i) = dt n x y + dt n x z := by simp only [dt, mul_add, sum_add_distrib]
lemma dt_sub : dt n x (fun i => y i - z i) = dt n x y - dt n x z := by simp only [dt, mul_sub, sum_sub_distrib]
lemma dt_mul : dt n x (fun i => t * y i) = t * dt n x y := by simp only [dt, mul_sum, mul_left_comm]
lemma dt_mulr : dt n x (fun i => y i * t) = dt n x y * t := by simp only [dt, sum_mul, mul_assoc]
lemma dt_div : dt n x (fun i => y i / t) = dt n x y / t := dt_mulr
lemma dt_sum {ι} {s : Finset ι} {A : ι → Sq} : dt n x (fun i => ∑ j ∈ s, A j i) = ∑ j ∈ s, dt n x (A j) := by
  simp only [dt, mul_sum]; /-> ⊢ ∑ x_1 ∈ range n, ∑ i ∈ s, x x_1 * A i x_1 = ∑ j ∈ s, ∑ i ∈ range n, x i * A j i -/ exact sum_comm
lemma dt_swap : dt n x (fun i => dt m y (A i)) = dt m y fun j => dt n x fun i => A i j := by
  simp only [dt, mul_sum]; rw [sum_comm]; /-> ⊢ ∑ y_1 ∈ range m, ∑ x_1 ∈ range n, x x_1 * (y y_1 * A x_1 y_1) = ∑ x_1 ∈ range m, ∑ i ∈ range n, y x_1 * (x i * A i x_1) -/ simp only [mul_left_comm]
lemma dt_assoc : dt n (fun i => dt m y fun j => A j i) x = dt m y fun j => dt n (A j) x := by
  rw [dt_comm, dt_swap]; /-> ⊢ (dt m y fun j => dt n x fun i => A j i) = dt m y fun j => dt n (A j) x -/ exact dt_congr fun _ _ => dt_comm
lemma dt_scat {e : ℕ → ℕ} (h : ∀ i < m, e i < n) : dt n x (fun a => ∑ i ∈ range m, if e i = a then y i else 0) = dt m y fun i => x (e i) := by
  rw [dt_sum]; /-> ⊢ (∑ j ∈ range m, dt n x fun a => if e j = a then y j else 0) = dt m y fun i => x (e i) -/ exact sum_congr rfl fun i hi => by simp [dt, h i (mem_range.1 hi), mul_comm]
lemma quad_bl : quad n A x = bl n A x x := by
  simp only [quad, bl, dt, mul_sum]; congr! 2; /-> a✝¹ : x✝¹ ∈ range n;  a✝ : x✝ ∈ range n  ⊢ x x✝¹ * A x✝¹ x✝ * x x✝ = x x✝¹ * (x x✝ * A x✝¹ x✝) -/ ring
lemma bl_gram {B C : Mx} : bl n (fun a b => ∑ k ∈ range m, B a k * C b k) x y = ∑ k ∈ range m, dt n x (B · k) * dt n y (C · k) := by
  simp only [bl, dt_sum, dt_mul, dt_mulr]
end
lemma mz (a b : ℝ) : Mz a b = a * b := by unfold Mz; split_ifs with h <;> simp [*]
lemma sy (F : Mx) (i j : ℕ) {t : ℝ} (h : F i j = t) (h' : F j i = t) :
    (if j ≤ i then (if j ≤ i then F i j else 0) else (if i ≤ j then F j i else 0)) = t := by
  split_ifs <;> first | assumption | omega
lemma sum_mul_range (n m : ℕ) (f : Sq) : ∑ p ∈ range (n * m), f p = ∑ i ∈ range n, ∑ j ∈ range m, f (i * m + j) := by
  rw [← sum_range_div_mod]; /-> ⊢ ∑ p ∈ range (n * m), f p = ∑ p ∈ range (n * m), f (p / m * m + p % m) -/ simp only [Nat.div_add_mod']
lemma dv {a b n : ℕ} (h : b < n) : (a * n + b) / n = a := by
  rw [add_comm, Nat.add_mul_div_right _ _ (by omega), Nat.div_eq_of_lt h, zero_add]
lemma md {a b n : ℕ} (h : b < n) : (a * n + b) % n = b := by simp [Nat.mod_eq_of_lt h]
def Du (n : ℕ) (G : Mx) (b : Sq) (y : ℝ) := ∀ c, 2 * dt n c b - bl n G c c ≤ y
lemma Du.sq {n G b y} {d : Sq} (h : Du n G b y) (hG : psd n fun i j => (if i = j then d i else 0) - G i j) :
    ∑ i ∈ range n, b i ^ 2 / d i ≤ y := sum_sq_le_of_projection (fun c => by rw [quad_bl]; exact h c) hG
lemma bl_conj {n m G} {L : Mx} {c : Sq} : bl n G (fun i => dt m c (L · i)) (fun i => dt m c (L · i)) = bl m (fun a b => bl n G (L a) (L b)) c c := by
  simp only [bl, dt_assoc]; /-> ⊢ (dt m c fun j => dt n (L j) fun i => dt m c fun j => dt n (L j) (G i)) = dt m c fun i => dt m c fun b => dt n (L i) fun i => dt n (L b) (G i) -/ exact dt_congr fun _ _ => dt_swap
lemma Du.fac {n G b y} {L : Mx} (h : Du n G b y) (hG : psd n fun i j => (if i = j then 1 else 0) - bl n G (L i) (L j)) :
    ∑ i ∈ range n, dt n (L i) b ^ 2 ≤ y := by
  simpa using Du.sq (b := fun i => dt n (L i) b) (y := y) (d := fun _ => 1) (fun c => by
    --> c : Sq  ⊢ (2 * dt n c fun i => dt n (L i) b) - bl n (fun i j => bl n G (L i) (L j)) c c ≤ y
    have := h fun i => dt n c (L · i)
    --> this : (2 * dt n (fun i => dt n c fun x => L x i) b - bl n G (fun i => dt n c fun x => L x i) fun i => dt n c fun x => L x i) ≤ y
    rwa [bl_conj, dt_assoc] at this) hG
lemma bl_sq {n m} {L : Mx} {x} : bl n (fun a b => ∑ k ∈ range m, L k a * L k b) x x = ∑ k ∈ range m, dt n (L k) x ^ 2 := by
  rw [bl_gram]; congr! 1; /-> a✝ : x✝ ∈ range m  ⊢ ((dt n x fun x => L x✝ x) * dt n x fun x => L x✝ x) = dt n (L x✝) x ^ 2 -/ rw [dt_comm, sq]

def gs (a : ℝ) (A : Space) : Fn := fun x => exp (-a * ‖x - A‖ ^ 2)
def pt (F : Sq) : Space := !₂[F 0, F 1, F 2]
lemma nsq (x : Space) : ‖x‖ ^ 2 = x 0 ^ 2 + x 1 ^ 2 + x 2 ^ 2 := by simp [EuclideanSpace.norm_sq_eq, Fin.sum_univ_three]
lemma d2 (F G : Sq) : ∑ k ∈ range 3, (F k - G k) ^ 2 = ‖pt F - pt G‖ ^ 2 := by simp [nsq, pt, sum_range_succ]
def cb (n : ℕ) (v : Sq) (f : ℕ → Fn) : Fn := fun x => ∑ i ∈ range n, v i * f i x
def ip (f g : Fn) : ℝ := ∫ x, f x * g x
def wp (V f g : Fn) : ℝ := ∫ x, V x * (f x * g x)
def kn (f g : Fn) : ℝ := 2 * form₁ (fun _ => 0) f g
def co (f g : Fn) : ℝ := ∫ x, ∫ y, f x * g y / ‖x - y‖
variable {a b c : ℝ} {A B C : Space} {f g h V : Fn} {F G : ℕ → Fn} {n m : ℕ} {v w : Sq}
@[fun_prop] lemma tgs (h : 0 < a) : Trial (gs a A) := by unfold gs; fun_prop (disch := assumption)
@[fun_prop] lemma cgs : Continuous (gs a A) := by unfold gs; fun_prop
lemma gs_pos (x) : 0 < gs a A x := exp_pos _
lemma gs_le (h : 0 < a) (x) : gs a A x ≤ 1 := exp_le_one_iff.2 (by nlinarith [sq_nonneg ‖x - A‖])
lemma tcb' (h : ∀ i < n, Trial (F i)) : Trial (cb n v F) := by
  induction n with
  --> h : ∀ i < 0, Trial (F i)  ⊢ Trial (cb 0 v F)
  | zero => unfold cb; simp only [sum_range_zero]; /-> ⊢ Trial fun x => 0 -/ fun_prop
  | succ n ih =>
    --> ih : (∀ i < n, Trial (F i)) → Trial (cb n v F);  h : ∀ i < n + 1, Trial (F i)
    --> ⊢ Trial (cb (n + 1) v F)
    have h1 := ih fun i hi => h i (by omega)
    --> h1 : Trial (cb n v F)
    have h2 := h n (by omega)
    --> h2 : Trial (F n)
    have : Trial fun x => cb n v F x + v n * F n x := by fun_prop
    unfold cb at *; /-> ih : (∀ i < n, Trial (F i)) → Trial fun x => ∑ i ∈ range n, v i * F i x;  h1 : Trial fun x => ∑ i ∈ range n, v i * F i x;  this : Trial fun x => ∑ i ∈ range n, v i * F i x + v n * F n x  ⊢ Trial fun x => ∑ i ∈ range (n + 1), v i * F i x -/ simpa only [sum_range_succ]
lemma tcb (h : ∀ i, Trial (F i)) : Trial (cb n v F) := tcb' fun i _ => h i
lemma ip_comm : ip f g = ip g f := by simp only [ip, mul_comm]
lemma wp_comm : wp V f g = wp V g f := by simp only [wp, mul_comm (f _)]
lemma kn_comm : kn f g = kn g f := by simp only [kn, form₁_comm (φ := f)]
lemma int_dt {X} [MeasureSpace X] {F : ℕ → X → ℝ} (h : ∀ i < n, Integrable (F i)) : Integrable (fun x => dt n v (F · x)) ∧
    ∫ x, dt n v (F · x) = dt n v fun i => ∫ x, F i x := by
  have := fun i hi => (h i (mem_range.1 hi)).const_mul (v i)
  --> this : ∀ i ∈ range n, Integrable (fun x => v i * F i x) volume
  exact ⟨integrable_finsetSum _ this, by simp only [dt, integral_finsetSum _ this, integral_const_mul]⟩
def HI {X} [MeasureSpace X] (f : X → ℝ) (t : ℝ) := Integrable f ∧ ∫ x, f x = t
lemma HI.dt {X} [MeasureSpace X] {F : ℕ → X → ℝ} {w : Sq} (v : Sq) (h : ∀ i < n, HI (F i) (w i)) : HI (fun x => dt n v (F · x)) (dt n v w) :=
  have := int_dt (v := v) fun i hi => (h i hi).1
  ⟨this.1, this.2.trans (dt_congr fun i hi => (h i hi).2)⟩
lemma HI.cg {X} [MeasureSpace X] {f g : X → ℝ} (h : HI f a) (e : ∀ x, g x = f x) (e' : b = a) : HI g b := by
  rwa [funext e, e']
lemma cb_dt (x) : cb n v F x = dt n v (F · x) := rfl
lemma HI.cb {M : Mx} (h : ∀ i < n, ∀ j < m, HI (fun x => V x * (F i x * G j x)) (M i j)) :
    HI (fun x => V x * (cb n v F x * cb m w G x)) (AD.dt n v fun i => AD.dt m w (M i)) :=
  (HI.dt v fun i hi => HI.dt w (h i hi)).cg (fun x => by simp only [dt_mul, dt_mulr, cb_dt]) rfl
lemma wp_cb (hV : Weight V) (hf : Trial f) (h : ∀ i, Trial (F i)) : wp V f (cb n v F) = dt n v fun i => wp V f (F i) := by
  unfold wp; rw [← (int_dt fun i _ => by have := h i; fun_prop).2]; /-> ⊢ ∫ (x : Space), V x * (f x * cb n v F x) = ∫ (x : Space), dt n v fun x_1 => V x * (f x * F x_1 x) -/ simp only [dt_mul, cb_dt]
lemma cb_wp (hV : Weight V) (hf : Trial f) (h : ∀ i, Trial (F i)) : wp V (cb n v F) f = dt n v fun i => wp V (F i) f := by
  simp only [wp_comm (g := f), wp_cb hV hf h]
lemma ip_wp : ip = wp fun _ => 1 := by ext; /-> x✝¹ x✝ : Space → ℝ  ⊢ ip x✝¹ x✝ = wp (fun x => 1) x✝¹ x✝ -/ simp [ip, wp]
lemma ip_cb (hf : Trial f) (h : ∀ i, Trial (F i)) : ip f (cb n v F) = dt n v fun i => ip f (F i) := by
  rw [ip_wp]; /-> ⊢ wp (fun x => 1) f (cb n v F) = dt n v fun i => wp (fun x => 1) f (F i) -/ exact wp_cb (by fun_prop) hf h
lemma cb_ip (hf : Trial f) (h : ∀ i, Trial (F i)) : ip (cb n v F) f = dt n v fun i => ip (F i) f := by
  rw [ip_wp]; /-> ⊢ wp (fun x => 1) (cb n v F) f = dt n v fun i => wp (fun x => 1) (F i) f -/ exact cb_wp (by fun_prop) hf h
lemma ip2 (h : ∀ i, Trial (F i)) (h' : ∀ i, Trial (G i)) : ip (cb n v F) (cb m w G) = dt n v fun i => dt m w fun j => ip (F i) (G j) := by
  simp only [cb_ip (tcb h') h]; /-> ⊢ (dt n v fun i => ip (F i) (cb m w G)) = dt n v fun i => dt m w fun j => ip (F i) (G j) -/ simp only [ip_cb (h _) h']
lemma wp2 (hV : Weight V) (h : ∀ i, Trial (F i)) (h' : ∀ i, Trial (G i)) : wp V (cb n v F) (cb m w G) = dt n v fun i => dt m w fun j => wp V (F i) (G j) := by
  simp only [cb_wp hV (tcb h') h]; /-> ⊢ (dt n v fun i => wp V (F i) (cb m w G)) = dt n v fun i => dt m w fun j => wp V (F i) (G j) -/ simp only [wp_cb hV (h _) h']
lemma kn2 (h : ∀ i, Trial (F i)) (h' : ∀ i, Trial (G i)) : kn (cb n v F) (cb m w G) = dt n v fun i => dt m w fun j => kn (F i) (G j) := by
  unfold kn cb; rw [form₁_sum_sum (by fun_prop) _ _ _ _ (fun i _ => h i) fun i _ => h' i]
  --> ⊢ 2 * ∑ i ∈ range n, ∑ j ∈ range m, v i * form₁ (fun x => 0) (F i) (G j) * w j = dt n v fun i => dt m w fun j => 2 * form₁ (fun x => 0) (F i) (G j)
  simp only [dt, mul_sum]; congr! 2; /-> a✝¹ : x✝¹ ∈ range n;  a✝ : x✝ ∈ range m  ⊢ 2 * (v x✝¹ * form₁ (fun x => 0) (F x✝¹) (G x✝) * w x✝) = v x✝¹ * (w x✝ * (2 * form₁ (fun x => 0) (F x✝¹) (G x✝))) -/ ring
lemma cb_kn (hf : Trial f) (h : ∀ i, Trial (F i)) : kn (cb n v F) f = dt n v fun i => kn (F i) f := by
  have := kn2 (n := n) (v := v) (m := 1) (w := fun _ => 1) h fun _ => hf
  --> this : kn (cb n v F) (cb 1 (fun x => 1) fun x => f) = dt n v fun i => dt 1 (fun x => 1) fun j => kn (F i) f
  rw [show cb 1 (fun _ => 1) (fun _ => f) = f by ext; simp [cb]] at this
  --> this : kn (cb n v F) f = dt n v fun i => dt 1 (fun x => 1) fun j => kn (F i) f
  simpa [dt] using this
lemma co2 (h : ∀ i, Trial (F i)) (h' : ∀ i, Trial (G i)) : co (cb n v F) (cb m w G) = dt n v fun i => dt m w fun j => co (F i) (G j) :=
  repulsion_sum_sum _ _ _ _ (fun i _ => (h i).rapid) fun i _ => (h' i).rapid
lemma co_comm (hf : Trial f) (hg : Trial g) : co f g = co g f :=
  (posKernel_coulomb (u := fun f : {f : Fn // Trial f} => f.1) fun f => f.2.rapid).symm ⟨f, hf⟩ ⟨g, hg⟩
lemma kn_self (hf : Trial f) : kn f f = ∫ x, gradSq f x := by
  rw [kn, form₁_self (by fun_prop) hf]; simp; /-> ⊢ 2 * ((∫ (x : Space), gradSq f x) / 2) = ∫ (x : Space), gradSq f x -/ ring
lemma gradSq_nn (x) : 0 ≤ gradSq f x := by unfold gradSq; positivity
lemma kn_nn (hf : Trial f) : 0 ≤ kn f f := by rw [kn_self hf]; /-> ⊢ 0 ≤ ∫ (x : Space), gradSq f x -/ exact integral_nonneg gradSq_nn
lemma cb_two : cb 2 (fun i => if i = 0 then 1 else a) (fun i => if i = 0 then f else g) = fun x => f x + a * g x := by
  ext; /-> x✝ : Space  ⊢ cb 2 (fun i => if i = 0 then 1 else a) (fun i => if i = 0 then f else g) x✝ = f x✝ + a * g x✝ -/ simp [cb, sum_range_succ]
lemma add_kn (hf : Trial f) (hg : Trial g) (hh : Trial h) : kn (fun x => f x + a * g x) h = kn f h + a * kn g h := by
  rw [← cb_two, cb_kn hh fun i => by split_ifs <;> assumption]; /-> ⊢ (dt 2 (fun i => if i = 0 then 1 else a) fun i => kn (if i = 0 then f else g) h) = kn f h + a * kn g h -/ simp [dt, sum_range_succ]
lemma kn_sq (hf : Trial f) (hg : Trial g) : kn (fun x => f x + a * g x) (fun x => f x + a * g x) = kn f f + 2 * a * kn f g + a ^ 2 * kn g g := by
  rw [add_kn hf hg (by fun_prop), kn_comm (f := f), kn_comm (f := g), add_kn hf hg hf, add_kn hf hg hg, kn_comm (f := g) (g := f)]; /-> ⊢ kn f f + a * kn f g + a * (kn f g + a * kn g g) = kn f f + 2 * a * kn f g + a ^ 2 * kn g g -/ ring
lemma wp_add (hV : Weight V) (hf : Trial f) (hg : Trial g) (hh : Trial h) : wp V h (fun x => f x + g x) = wp V h f + wp V h g := by
  simp (disch := fun_prop) only [wp, mul_add, integral_add]
lemma ip_add (hf : Trial f) (hg : Trial g) (hh : Trial h) : ip h (fun x => f x + g x) = ip h f + ip h g := by
  rw [ip_wp]; exact wp_add (by fun_prop) hf hg hh
lemma wp_sq (hV : Weight V) (hf : Trial f) (hg : Trial g) : wp V (fun x => f x + g x) (fun x => f x + g x) = wp V f f + 2 * wp V f g + wp V g g := by
  rw [wp_add hV hf hg (by fun_prop), wp_comm (g := f), wp_comm (g := g), wp_add hV hf hg hf, wp_add hV hf hg hg, wp_comm (f := g) (g := f)]; /-> ⊢ wp V f f + wp V f g + (wp V f g + wp V g g) = wp V f f + 2 * wp V f g + wp V g g -/ ring

lemma red_pos (ha : 0 < a) (hb : 0 < b) : 0 < Red a b := by unfold Red; positivity
lemma red_comm : Red a b = Red b a := by unfold Red; ring
lemma ms_pos (ha : 0 < a) : 0 < Ms a := by unfold Ms; positivity
lemma sf (ha : 0 < a) {r : ℝ} (hr : 0 ≤ r) : Sf a (r ^ 2) = softCoulomb √a r := by
  unfold Sf; split_ifs with h
  --> h : r ^ 2 < 1e-9  ⊢ 2 * √a / √π * boys 0 (a * r ^ 2) = softCoulomb (√a) r
  · rw [softCoulomb_eq_boys, sq_sqrt ha.le]
  --> h : ¬r ^ 2 < 1e-9  ⊢ erf √(a * r ^ 2) / √(r ^ 2) = softCoulomb (√a) r
  · rw [softCoulomb_eq_erf _ (by rintro rfl; norm_num at h), sqrt_mul ha.le, sqrt_sq hr]
lemma sfn (ha : 0 < a) : Sf a (‖A‖ ^ 2) = softCoulomb √a ‖A‖ := sf ha (norm_nonneg _)
lemma pc_pt (F G : Sq) : productCentre a (pt F) b (pt G) = pt fun k => (a * F k + b * G k) / (a + b) := by
  ext k; /-> k : Fin 3  ⊢ (productCentre a (pt F) b (pt G)).ofLp k = (pt fun k => (a * F k + b * G k) / (a + b)).ofLp k -/ fin_cases k <;> rfl
lemma gs_mul (h : 0 < a + b) (x) : gs a A x * gs b B x = exp (-Red a b * ‖A - B‖ ^ 2) * gs (a + b) (productCentre a A b B) x := by
  simp only [gs, ← exp_add, nsq, Red, productCentre, PiLp.sub_apply]; congr 1; field_simp; ring
lemma gs_h (x) : gs a A x = hermiteGauss a ![0,0,0] (A - x) := by
  simp [gs, hermiteGauss, Fin.prod_univ_three, show ∀ a x, qm_gauss_derivative 0 a x = 1 from fun _ _ => by rw [qm_gauss_derivative]; simp, norm_sub_rev x A]
lemma gs_int (h : 0 < a) : ∫ x, gs a A x = Ms a := by
  have := hermiteGauss_gaussian (l := ![0,0,0]) (P := A) (C := A) h le_rfl
  simp only [← gs_h] at this; simpa [gs, Ms] using this
lemma ip_gs (ha : 0 < a) (hb : 0 < b) : ip (gs a A) (gs b B) = Ov a b (‖A - B‖ ^ 2) := by
  simp only [ip, gs_mul (add_pos ha hb), integral_const_mul, gs_int (add_pos ha hb), Ov]; /-> ⊢ rexp (-Red a b * ‖A - B‖ ^ 2) * Ms (a + b) = Ms (a + b) * rexp (-Red a b * ‖A - B‖ ^ 2) -/ ring
lemma gs_g : gs a A = gto a A fun _ => 0 := by ext; /-> ⊢ gs a A x✝ = gto a A (fun x => 0) x✝ -/ simp [gs, gto]
lemma kn_gs (ha : 0 < a) (hb : 0 < b) : kn (gs a A) (gs b B) = Ki a b (‖A - B‖ ^ 2) := by
  have h := add_pos ha hb
  --> h : 0 < a + b
  rw [kn, form₁_eq (by fun_prop) (tgs ha) (tgs hb)]
  --> ⊢ 2 * (∑ k, (∫ (x : Space), pd (unit k) (gs a A) x * pd (unit k) (gs b B) x) / 2 + ∫ (x : Space), 0 * (gs a A x * gs b B x)) = Ki a b (‖A - B‖ ^ 2)
  simp only [gs_g, gto_slopes h]
  --> ⊢ 2 * (∑ x, (∏ x_1, if x_1 = x then qm_slopes a (A.ofLp x_1) 0 b (B.ofLp x_1) 0 else qm_overlap a (A.ofLp x_1) 0 b (B.ofLp x_1) 0) / 2 + ∫ (x : Space), 0 * (gto a A (fun x => 0) x * gto b B (fun x => 0) x)) = Ki a b (‖A - B‖ ^ 2)
  simp [Fin.sum_univ_three, Fin.prod_univ_three, qm_slopes, qm_overlap, qm_product, qm_expansion, -neg_mul, -sqrt_div, -sqrt_div']
  simp only [Ki, Ov, Ms, Red, nsq, PiLp.sub_apply, mul_add (-(a * b / (a + b))), exp_add]
  generalize rexp _ = e1; generalize rexp _ = e2; generalize rexp _ = e3
  --> e1 e2 e3 : ℝ  ⊢ (long)
  field_simp; /-> ⊢ 2 * e1 * e2 * e3 * (2 * a * b * (B.ofLp 0 - A.ofLp 0) * (A.ofLp 0 - B.ofLp 0) + (a + b) + (2 * a * b * (B.ofLp 1 - A.ofLp 1) * (A.ofLp 1 - B.ofLp 1) + (a + b)) + (2 * a * b * (B.ofLp 2 - A.ofLp 2) * (A.ofLp 2 - B.ofLp 2) + (a + b))) = e1 * e2 * e3 * ((a + b) * 6 - a * b * 4 * ((A.ofLp 0 - B.ofLp 0) ^ 2 + (A.ofLp 1 - B.ofLp 1) ^ 2 + (A.ofLp 2 - B.ofLp 2) ^ 2)) -/ ring
lemma hc (ha : 0 < a) : hermiteCoulomb 0 a ![0,0,0] A = √π / (2 * √a) * Sf a (‖A‖ ^ 2) := by
  rw [hermiteCoulomb_zero, sfn ha, softCoulomb_eq_boys, sq_sqrt ha.le, nsq]; /-> ⊢ (-2 * a) ^ 0 * boys 0 (a * (A.ofLp 0 ^ 2 + A.ofLp 1 ^ 2 + A.ofLp 2 ^ 2)) = √π / (2 * √a) * (2 * √a / √π * boys 0 (a * (A.ofLp 0 ^ 2 + A.ofLp 1 ^ 2 + A.ofLp 2 ^ 2))) -/ field_simp
lemma ms_eq (ha : 0 < a) : Ms a = π / a * (√π / √a) := by
  rw [Ms, pow_succ, sq_sqrt (by positivity), sqrt_div pi_pos.le]
lemma gs_cl (ha : 0 < a) : ∫ x, 1 / ‖x - C‖ * gs a A x = Ms a * Sf a (‖A - C‖ ^ 2) := by
  simp only [gs_h, hermiteGauss_coulomb ha, hc ha, ms_eq ha]; /-> ⊢ 2 * π / a * (√π / (2 * √a) * Sf a (‖A - C‖ ^ 2)) = π / a * (√π / √a) * Sf a (‖A - C‖ ^ 2) -/ ring
lemma sq_red (ha : 0 < a) (hb : 0 < b) : √(Red a b) = √a * √b / √(a + b) := by
  rw [Red, sqrt_div (by positivity), sqrt_mul ha.le]
lemma gs_sf (ha : 0 < a) (hb : 0 < b) : ∫ x, softCoulomb √b ‖x - C‖ * gs a A x = Ms a * Sf (Red a b) (‖A - C‖ ^ 2) := by
  simp only [gs_h, hermiteGauss_softCoulomb ha (sqrt_nonneg b), sq_sqrt hb.le, ms_eq ha]
  --> ⊢ 2 * π / a * (√b / √(a + b)) * hermiteCoulomb 0 (a * b / (a + b)) ![0, 0, 0] (A - C) = π / a * (√π / √a) * Sf (Red a b) (‖A - C‖ ^ 2)
  rw [← Red, hc (red_pos ha hb), sq_red ha hb]; /-> ⊢ 2 * π / a * (√b / √(a + b)) * (√π / (2 * (√a * √b / √(a + b))) * Sf (Red a b) (‖A - C‖ ^ 2)) = … -/ field_simp
lemma co_gs (ha : 0 < a) (hb : 0 < b) : co (gs a A) (gs b B) = Co a b (‖A - B‖ ^ 2) := by
  simp only [co, gs_h, hermiteGauss_repulsion ha hb, Co, ms_eq ha, ms_eq hb]
  --> ⊢ 2 * π ^ 2 * √(π / (a + b)) / (a * b) * ((-1) ^ (![0, 0, 0] 0 + ![0, 0, 0] 1 + ![0, 0, 0] 2) * hermiteCoulomb 0 (a * b / (a + b)) (![0, 0, 0] + ![0, 0, 0]) (A - B)) = π / a * (√π / √a) * (π / b * (√π / √b)) * Sf (Red a b) (‖A - B‖ ^ 2)
  rw [show (![0,0,0] + ![0,0,0] : Fin 3 → ℕ) = ![0,0,0] by simp, ← Red, hc (red_pos ha hb), sq_red ha hb, sqrt_div pi_pos.le]; simp; /-> ⊢ 2 * π ^ 2 * (√π / √(a + b)) / (a * b) * (√π / (2 * (√a * √b / √(a + b))) * Sf (Red a b) (‖A - B‖ ^ 2)) = … -/ field_simp
lemma wp_gs (h : 0 < a + b) {t} (e : ∫ x, V x * gs (a + b) (productCentre a A b B) x = Ms (a + b) * t) :
    wp V (gs a A) (gs b B) = Ov a b (‖A - B‖ ^ 2) * t := by
  simp only [wp, gs_mul h, mul_left_comm (V _), integral_const_mul, e, Ov]; /-> ⊢ rexp (-Red a b * ‖A - B‖ ^ 2) * (Ms (a + b) * t) = Ms (a + b) * rexp (-Red a b * ‖A - B‖ ^ 2) * t -/ ring
lemma gs3 (h : 0 < a + b) (h' : 0 < c + (a + b)) : HI (fun x => gs c C x * (gs a A x * gs b B x))
    (Ms (c + (a + b)) * exp (-a * b / (c + (a + b)) * ‖A - B‖ ^ 2 - c * a / (c + (a + b)) * ‖C - A‖ ^ 2 - c * b / (c + (a + b)) * ‖C - B‖ ^ 2)) := by
  simp only [gs_mul h, mul_left_comm (gs c C _), gs_mul h']
  --> ⊢ HI (fun x => rexp (-Red a b * ‖A - B‖ ^ 2) * (rexp (-Red c (a + b) * ‖C - productCentre a A b B‖ ^ 2) * gs (c + (a + b)) (productCentre c C (a + b) (productCentre a A b B)) x)) …
  refine ⟨((tgs h').integrable.const_mul _).const_mul _, ?_⟩
  --> ⊢ ∫ (x : Space), … x = Ms (c + (a + b)) * …
  simp only [integral_const_mul, gs_int h']
  --> ⊢ rexp (-Red a b * ‖A - B‖ ^ 2) * (… * Ms (c + (a + b))) = …
  rw [← mul_assoc, ← exp_add, mul_comm]; congr 2
  --> ⊢ -Red a b * ‖A - B‖ ^ 2 + -Red c (a + b) * ‖C - productCentre a A b B‖ ^ 2 = … - c * b / (c + (a + b)) * ‖C - B‖ ^ 2
  simp only [nsq, Red, productCentre, PiLp.sub_apply]; field_simp; ring
def nu (a : ℕ) : Space := pt (NX a)
lemma nuc : nuclei = nucleiOf 15 NZ NX := rfl
lemma enn : nuclearRepulsion nuclei = Enn := by rw [nuc, nuclearRepulsion_nucleiOf]; /-> ⊢ ∑ a ∈ range 15, ∑ b ∈ range a, NZ a * NZ b / √(∑ k ∈ range 3, (NX a k - NX b k) ^ 2) = Enn -/ rfl
lemma nsum (y : Space) : (nuclei.map fun n => n.1 / ‖y - n.2‖).sum = ∑ a ∈ range 15, NZ a * (1 / ‖y - nu a‖) := by
  rw [nuc, sum_nucleiOf]; simp only [mul_one_div]; /-> ⊢ ∑ x ∈ range 15, NZ x / ‖y - !₂[NX x 0, NX x 1, NX x 2]‖ = ∑ x ∈ range 15, NZ x / ‖y - nu x‖ -/ rfl
end AD
end
end

-- Module Up
def Up.Facts : Prop :=
  (∀ «i» : ℕ, «i» < (35 : ℕ) → ((0 : ℝ) < (Numerics.«HW» «i» «i»))) ∧
  True
section
noncomputable section
namespace AD
open QM Real Finset Numerics
lemma tri_sum (n) (F : Mx) : ∑ p ∈ range n, ∑ q ∈ range n, F p q = ∑ p ∈ range n, ∑ q ∈ range (p + 1), (if q = p then 1 else 2) * ((F p q + F q p) / 2) := by
  induction n with
  --> ⊢ ∑ p ∈ range 0, ∑ q ∈ range 0, F p q = ∑ p ∈ range 0, …
  | zero => simp
  | succ n ih =>
    --> ih : ∑ p ∈ range n, ∑ q ∈ range n, F p q = ∑ p ∈ range n, ∑ q ∈ range (p + 1), (if q = p then 1 else 2) * ((F p q + F q p) / 2)
    --> ⊢ ∑ p ∈ range (n + 1), ∑ q ∈ range (n + 1), F p q = ∑ p ∈ range (n + 1), …
    rw [sum_range_succ, sum_range_succ (fun p => ∑ q ∈ range (p + 1), _), ← ih]
    --> ⊢ ∑ x ∈ range n, ∑ q ∈ range (n + 1), F x q + ∑ q ∈ range (n + 1), F n q = ∑ p ∈ range n, ∑ q ∈ range n, F p q + ∑ q ∈ range (n + 1), (if q = n then 1 else 2) * ((F n q + F q n) / 2)
    have : ∑ q ∈ range n, (if q = n then 1 else 2) * ((F n q + F q n) / 2) = ∑ q ∈ range n, (F n q + F q n) :=
      sum_congr rfl fun q hq => by rw [if_neg (mem_range.1 hq).ne]; /-> q : ℕ;  hq : q ∈ range n  ⊢ 2 * ((F n q + F q n) / 2) = F n q + F q n -/ ring
    simp only [sum_range_succ, this, sum_add_distrib, if_true]; /-> ⊢ ∑ x ∈ range n, ∑ q ∈ range n, F x q + ∑ x ∈ range n, F x n + (∑ q ∈ range n, F n q + F n n) = ∑ x ∈ range n, ∑ q ∈ range n, F x q + (∑ q ∈ range n, F n q + ∑ x ∈ range n, F x n + 1 * ((F n n + F n n) / 2)) -/ ring
lemma tri_sym (n) (F : Mx) (h : ∀ p q, F p q = F q p) : ∑ p ∈ range n, ∑ q ∈ range n, F p q = ∑ p ∈ range n, ∑ q ∈ range (p + 1), (if q = p then 1 else 2) * F p q := by
  rw [tri_sum]; congr! 3 with p _ q; rw [h q p]; /-> p : ℕ;  a✝¹ : p ∈ range n;  q : ℕ;  a✝ : q ∈ range (p + 1)  ⊢ (F p q + F p q) / 2 = F p q -/ ring
def hb (p : ℕ) : Fn := gs (HA p) (pt (HX p))
lemma hap (p) : 0 < HA p := exp_pos _
lemma hep (p q) : 0 < HE p q := add_pos (hap p) (hap q)
lemma thb (p) : Trial (hb p) := tgs (hap p)
def hf (p q r s : ℕ) := Sf (Red (HE p q) (HE r s)) (‖pt (HM p q) - pt (HM r s)‖ ^ 2)
lemma hco (p q r s) : co (hb p * hb q) (hb r * hb s) = HS p q * HS r s * hf p q r s := by
  have e (a b c d e : ℝ) : a * b * (c * d) / e = a * c * (b * d / e) := by ring
  simp only [co, Pi.mul_apply, hb, gs_mul (hep _ _), e, integral_const_mul, pc_pt]
  --> ⊢ rexp (-Red (HA p) (HA q) * ‖pt (HX p) - pt (HX q)‖ ^ 2) * rexp (-Red (HA r) (HA s) * ‖pt (HX r) - pt (HX s)‖ ^ 2) * ∫ (a : Space) (a_1 : Space), gs (HA p + HA q) (pt fun k => (HA p * HX p k + HA q * HX q k) / (HA p + HA q)) a * gs (HA r + HA s) (pt fun k => (HA r * HX r k + HA s * HX s k) / (HA r + HA s)) a_1 / ‖a - a_1‖ = HS p q * HS r s * hf p q r s
  erw [← co, co_gs (hep p q) (hep r s)]
  --> ⊢ … * Co (HE p q) (HE r s) (‖… - pt …‖ ^ 2) = HS p q * HS r s * hf p q r s
  simp only [HS, d2, Ov, Co, hf, HE]; unfold HM; /-> ⊢ … * (Ms (HA p + HA q) * Ms (HA r + HA s) * Sf (Red (HA p + HA q) (HA r + HA s)) …) = Ms (HA p + HA q) * rexp (-Red (HA p) (HA q) * ‖pt (HX p) - pt (HX q)‖ ^ 2) * (Ms (HA r + HA s) * rexp (-Red (HA r) (HA s) * ‖pt (HX r) - pt (HX s)‖ ^ 2)) * Sf (Red (HA p + HA q) (HA r + HA s)) (‖(pt fun k => (HA p * HX p k + HA q * HX q k) / (HA p + HA q)) - pt fun k => (HA r * HX r k + HA s * HX s k) / (HA r + HA s)‖ ^ 2) -/ ring
lemma hh1 (p q) : form₁ (fun y => -(nuclei.map fun n => n.1 / ‖y - n.2‖).sum) (hb p) (hb q) = HH p q := by
  have hp := thb p; have hq := thb q
  --> hp : Trial (hb p);  hq : Trial (hb q)
  simp only [nsum, HH, HS, d2]
  --> ⊢ form₁ (fun y => -∑ a ∈ range 15, NZ a * (1 / ‖y - nu a‖)) (hb p) (hb q) = Ki (HA p) (HA q) (‖pt (HX p) - pt (HX q)‖ ^ 2) / 2 - ∑ x ∈ range 15, NZ x * (Ov (HA p) (HA q) (‖pt (HX p) - pt (HX q)‖ ^ 2) * Sf (HE p q) (‖pt (HM p q) - pt (NX x)‖ ^ 2))
  rw [← kn_gs (hap p) (hap q), ← hb, ← hb, kn, form₁_eq (by fun_prop) hp hq, form₁_eq (by fun_prop) hp hq]
  --> ⊢ ∑ k, (∫ (x : Space), pd (unit k) (hb p) x * pd (unit k) (hb q) x) / 2 + ∫ (x : Space), (-∑ a ∈ range 15, NZ a * (1 / ‖x - nu a‖)) * (hb p x * hb q x) = 2 * (∑ k, (∫ (x : Space), pd (unit k) (hb p) x * pd (unit k) (hb q) x) / 2 + ∫ (x : Space), 0 * (hb p x * hb q x)) / 2 - …
  have this (a) : ∫ x, 1 / ‖x - nu a‖ * (hb p x * hb q x) = _ := wp_gs (hep p q) (gs_cl (hep p q))
  --> this : ∀ (a : ℕ), ∫ (x : Space), 1 / ‖x - nu a‖ * (hb p x * hb q x) = Ov (HA p) (HA q) (‖pt (HX p) - pt (HX q)‖ ^ 2) * Sf (HA p + HA q) (‖productCentre (HA p) (pt (HX p)) (HA q) (pt (HX q)) - nu a‖ ^ 2)
  simp only [neg_mul, integral_neg, sum_mul, mul_assoc (NZ _)]
  --> ⊢ … + -∫ (a : Space), ∑ x ∈ range 15, NZ x * (1 / ‖a - nu x‖ * (hb p a * hb q a)) = …
  rw [integral_finsetSum _ (fun a _ => by fun_prop)]
  --> ⊢ … + -∑ i ∈ range 15, ∫ (a : Space), NZ i * (1 / ‖a - nu i‖ * (hb p a * hb q a)) = …
  simp only [integral_const_mul, this, pc_pt, zero_mul, integral_zero]; unfold HM HE nu; /-> ⊢ … + -∑ x ∈ range 15, NZ x * (… * Sf (HA p + HA q) (‖(pt fun k => (HA p * HX p k + HA q * HX q k) / (HA p + HA q)) - pt (NX x)‖ ^ 2)) = 2 * (∑ k, (∫ (x : Space), pd (unit k) (hb p) x * pd (unit k) (hb q) x) / 2 + 0) / 2 - ∑ x ∈ range 15, NZ x * (Ov (HA p) (HA q) (‖pt (HX p) - pt (HX q)‖ ^ 2) * Sf (HA p + HA q) (‖(pt fun k => (HA p * HX p k + HA q * HX q k) / (HA p + HA q)) - pt (NX x)‖ ^ 2)) -/ ring
lemma hps (p q) : HP p q = HP q p := by simp only [HP, mul_comm]
def hq (p q r s : ℕ) := HT p q * HT r s * (4 * HP p q * HP r s - HP p s * HP q r - HP q s * HP p r) * hf p q r s
lemma hq_le (p q r s) : hq p q r s ≤ HQ p q r s := by
  simp only [HQ, d2]; split_ifs
  --> h✝ : |HT p q * HT r s * (4 * HP p q * HP r s - HP p s * HP q r - HP q s * HP p r)| < Heps
  --> ⊢ hq p q r s ≤ |HT p q * HT r s * (4 * HP p q * HP r s - HP p s * HP q r - HP q s * HP p r)| * HB p q
  · refine (le_abs_self _).trans ?_
    --> ⊢ |hq p q r s| ≤ |HT p q * HT r s * (4 * HP p q * HP r s - HP p s * HP q r - HP q s * HP p r)| * HB p q
    rw [hq, abs_mul]; gcongr
    --> ⊢ |hf p q r s| ≤ HB p q
    have a := hep p q; have b := hep r s
    --> a : 0 < HE p q;  b : 0 < HE r s
    rw [hf, sfn (red_pos a b), HB]
    --> ⊢ |softCoulomb √(Red (HE p q) (HE r s)) ‖pt (HM p q) - pt (HM r s)‖| ≤ 2 * √(HE p q) / √π
    refine (abs_softCoulomb_le (sqrt_nonneg _) _).trans ?_
    --> ⊢ 2 * √(Red (HE p q) (HE r s)) / √π ≤ 2 * √(HE p q) / √π
    gcongr; rw [Red, div_le_iff₀ (by positivity)]; /-> ⊢ HE p q * HE r s ≤ HE p q * (HE p q + HE r s) -/ nlinarith
  --> h✝ : ¬|HT p q * HT r s * (4 * HP p q * HP r s - HP p s * HP q r - HP q s * HP p r)| < Heps
  --> ⊢ hq p q r s ≤ HT p q * HT r s * (4 * HP p q * HP r s - HP p s * HP q r - HP q s * HP p r) * Sf (Red (HE p q) (HE r s)) (‖pt (HM p q) - pt (HM r s)‖ ^ 2)
  · rfl
lemma upper (h : Up.Facts) : quantity ≤ Eup := by
  have O : Orbitals 35 (combine HN hb HU) := orbitals_of_gramSchmidt (fun p _ => thb p) HS HC HW
    (fun p _ q _ => by rw [HS, d2]; exact ip_gs (hap p) (hap q)) (fun j _ i _ => by rw [HW]) (fun i p => by rw [HU]) h.1
  obtain ⟨a, b, c⟩ := occupy_spec (N := 70) O O rfl
  --> a : Trial (occupy 70 35 (combine HN hb HU) (combine HN hb HU))
  --> b : Pauli 35 (occupy 70 35 (combine HN hb HU) (combine HN hb HU))
  --> c : ∫ (x : Config 70), occupy 70 35 (combine HN hb HU) (combine HN hb HU) x ^ 2 = 1
  refine (regular_molecule 70 35 nuclei).groundEnergy_le ((smoothable_pauli 35).admits a b) (by rw [c]; norm_num) ?_
  --> ⊢ (molecule 70 35 nuclei).energy (occupy 70 35 (combine HN hb HU) (combine HN hb HU)) ≤ Eup * ∫ (x : Config 70), occupy 70 35 (combine HN hb HU) (combine HN hb HU) x ^ 2
  rw [c, mul_one, ← form_self, (elements_molecule 70 35 nuclei).density (P := HP) (Q := HP) (fun p _ => thb p) O O rfl (fun _ _ => rfl) (fun _ _ => rfl), enn, Eup]
  simp only [hh1]; gcongr _ + ?_ / 2
  --> ⊢ ∑ p ∈ range HN, ∑ q ∈ range HN, ∑ r ∈ range HN, ∑ s ∈ range HN, ((HP p q + HP p q) * (HP r s + HP r s) - HP p s * HP q r - HP p s * HP q r) * ∫ (y : Space) (z : Space), (hb p * hb q) y * (hb r * hb s) z / ‖y - z‖ ≤ ∑ p ∈ range HN, ∑ r ∈ range (p + 1), ↑(if r = p then 1 else 2) * HR p r
  change ∑ p ∈ _, ∑ q ∈ _, ∑ r ∈ _, ∑ s ∈ _, _ * co (hb p * hb q) (hb r * hb s) ≤ _
  --> ⊢ ∑ p ∈ range HN, ∑ q ∈ range HN, ∑ r ∈ range HN, ∑ s ∈ range HN, … * co (hb p * hb q) (hb r * hb s) ≤ …
  calc _ = ∑ p ∈ range HN, ∑ r ∈ range HN, ∑ q ∈ range (p + 1), ∑ s ∈ range (r + 1), hq p q r s := by
        rw [tri_sum]; refine sum_congr rfl fun p _ => ?_
        --> p : ℕ;  x✝ : p ∈ range HN
        --> ⊢ ∑ q ∈ range (p + 1), (if q = p then 1 else 2) * ((… + ∑ r ∈ range HN, ∑ s ∈ range HN, ((HP q p + HP q p) * (HP r s + HP r s) - HP q s * HP p r - HP q s * HP p r) * co (hb q * hb p) (hb r * hb s)) / 2) = …
        rw [sum_comm (s := range HN)]; refine sum_congr rfl fun q _ => ?_
        --> q : ℕ;  x✝ : q ∈ range (p + 1)  ⊢ … = ∑ x ∈ range HN, ∑ s ∈ range (x + 1), hq p q x s
        simp only [← sum_add_distrib]; rw [tri_sum]; simp only [sum_div, mul_sum]
        refine sum_congr rfl fun r _ => sum_congr rfl fun s _ => ?_
        --> r : ℕ;  x✝¹ : r ∈ range HN;  s : ℕ;  x✝ : s ∈ range (r + 1)
        --> ⊢ (if q = p then 1 else 2) * ((if s = r then 1 else 2) * ((… + … + (((HP p q + HP p q) * (HP s r + HP s r) - HP p r * HP q s - HP p r * HP q s) * co (hb p * hb q) (hb s * hb r) + ((HP q p + HP q p) * (HP s r + HP s r) - HP q r * HP p s - HP q r * HP p s) * co (hb q * hb p) (hb s * hb r))) / 2) / 2) = hq p q r s
        rw [mul_comm (hb q), mul_comm (hb s), hco, hq, HT, HT, hps q p, hps s r]; push_cast; ring
    _ ≤ _ := by
      rw [tri_sym]
      --> ⊢ ∑ p ∈ range HN, ∑ q ∈ range (p + 1), (if q = p then 1 else 2) * ∑ q_1 ∈ range (p + 1), ∑ s ∈ range (q + 1), hq p q_1 q s ≤ …
      · push_cast; refine sum_le_sum fun p _ => sum_le_sum fun r hr => mul_le_mul_of_nonneg_left ?_ (by split_ifs <;> norm_num)
        --> p : ℕ;  x✝ : p ∈ range HN;  r : ℕ;  hr : r ∈ range (p + 1)
        --> ⊢ ∑ q ∈ range (p + 1), ∑ s ∈ range (r + 1), hq p q r s ≤ HR p r
        rw [HR, if_pos (mem_range_succ_iff.1 hr)]; gcongr; /-> q : ℕ;  a✝¹ : q ∈ range (p + 1);  s : ℕ;  a✝ : s ∈ range (r + 1)  ⊢ hq p q r s ≤ HQ p q r s -/ apply hq_le
      --> ⊢ ∀ (p q : ℕ), ∑ q_1 ∈ range (p + 1), ∑ s ∈ range (q + 1), hq p q_1 q s = ∑ q_1 ∈ range (q + 1), ∑ s ∈ range (p + 1), hq q q_1 p s
      · intro p r; rw [sum_comm]; refine sum_congr rfl fun s _ => sum_congr rfl fun q _ => ?_
        --> p r s : ℕ;  x✝¹ : s ∈ range (r + 1);  q : ℕ;  x✝ : q ∈ range (p + 1)  ⊢ hq p q r s = hq r s p q
        simp only [hq, hf]; rw [red_comm, norm_sub_rev, hps r q, hps s p, hps s q, hps r p]; /-> ⊢ HT p q * HT r s * (4 * HP p q * HP r s - HP p s * HP q r - HP q s * HP p r) * Sf (Red (HE r s) (HE p q)) (‖pt (HM r s) - pt (HM p q)‖ ^ 2) = HT r s * HT p q * (4 * HP r s * HP p q - HP q r * HP p s - HP q s * HP p r) * Sf (Red (HE r s) (HE p q)) (‖pt (HM r s) - pt (HM p q)‖ ^ 2) -/ ring
end AD
end
end

-- Module Rad
def Rad.Facts : Prop :=
  (∀ «g» : ℕ, «g» < (16 : ℕ) → (((0 : ℕ) < (Numerics.«RM» «g»)) ∧ (((0 : ℝ) < (Numerics.«RR» «g»)) ∧ (((Real.sqrt (Numerics.«RV» «g» (2 : ℕ))) ≤ (Numerics.«RT» «g»)) ∧ ((((Numerics.«RB» «g» (0 : ℕ)) + ((Numerics.«RT» «g») ^ (2 : ℕ))) ≤ (0 : ℝ)) ∧ ((∀ «m» : ℕ, «m» < … (the rest restates the numerics in Lean)
section
noncomputable section
namespace AD
open QM Real Finset Numerics
lemma e0p : 0 < E0 := exp_pos _
lemma rep (g k) : 0 < RE g k := by unfold RE; /-> ⊢ 0 < if g < 15 then rexp (RBl g k) else E0 -/ split_ifs <;> exact exp_pos _
lemma rvp (g k) : 0 < RV g k := red_pos e0p (rep g k)
lemma rqp (g k) : 0 ≤ RQ g k := by unfold RQ; /-> ⊢ 0 ≤ if g < 15 then |RQd g k| else ↑(if k = 2 then 1 else 0) -/ split_ifs <;> positivity
lemma cap (j) : 0 < CA j := exp_pos _
def ru (g : ℕ) (r : ℝ) := ∑ k ∈ range 3, RQ g k * (1 / r - softCoulomb √(RV g k) r)
def rp (g : ℕ) (r : ℝ) := ∑ m ∈ range (RM g), RD g m * exp (-RB g m * r ^ 2)
variable {g : ℕ} {r s : ℝ}
lemma ru_eq (h : 0 < r) : RU g r = ru g r := by simp only [RU, ru, sf (rvp _ _) h.le]
lemma soft_sub (a b r : ℝ) : softCoulomb b r - softCoulomb a r = 2 / √π * ∫ t in a..b, exp (-t ^ 2 * r ^ 2) := by
  rw [softCoulomb, softCoulomb, ← mul_sub, intervalIntegral.integral_interval_sub_left] <;> exact Continuous.intervalIntegrable (by fun_prop) _ _
lemma ru_anti (h : 0 < r) (h' : r ≤ s) : ru g s ≤ ru g r := by
  refine sum_le_sum fun k _ => mul_le_mul_of_nonneg_left ?_ (rqp _ _)
  --> k : ℕ;  x✝ : k ∈ range 3  ⊢ 1 / s - softCoulomb (√(RV g k)) s ≤ 1 / r - softCoulomb (√(RV g k)) r
  refine le_of_tendsto_of_tendsto ((tendsto_softCoulomb (h.trans_le h')).sub_const _) ((tendsto_softCoulomb h).sub_const _) ?_
  --> ⊢ (fun x => softCoulomb x s - softCoulomb (√(RV g k)) s) ≤ᶠ[Filter.atTop] fun x => softCoulomb x r - softCoulomb (√(RV g k)) r
  filter_upwards [Filter.eventually_ge_atTop √(RV g k)] with m hm
  --> m : ℝ;  hm : √(RV g k) ≤ m
  --> ⊢ softCoulomb m s - softCoulomb (√(RV g k)) s ≤ softCoulomb m r - softCoulomb (√(RV g k)) r
  simp only [soft_sub]; gcongr _ * ?_
  --> ⊢ ∫ (t : ℝ) in √(RV g k)..m, rexp (-t ^ 2 * s ^ 2) ≤ ∫ (t : ℝ) in √(RV g k)..m, rexp (-t ^ 2 * r ^ 2)
  refine intervalIntegral.integral_mono hm (Continuous.intervalIntegrable (by fun_prop) _ _) (Continuous.intervalIntegrable (by fun_prop) _ _) fun t => ?_
  --> t : ℝ  ⊢ rexp (-t ^ 2 * s ^ 2) ≤ rexp (-t ^ 2 * r ^ 2)
  simp only [neg_mul]; /-> ⊢ rexp (-(t ^ 2 * s ^ 2)) ≤ rexp (-(t ^ 2 * r ^ 2)) -/ gcongr
lemma ru_t (h : 0 < r) (k) : 0 ≤ RQ g k * (1 / r - softCoulomb √(RV g k) r) := mul_nonneg (rqp _ _) (sub_nonneg.2 (softCoulomb_le _ h))
lemma ru_nn (h : 0 < r) : 0 ≤ ru g r := sum_nonneg fun k _ => ru_t h k
lemma locate (G : Sq) (n) (h : G 0 ≤ r) (h' : r < G n) : ∃ i < n, G i ≤ r ∧ r < G (i + 1) := by
  induction n with
  --> h' : r < G 0  ⊢ ∃ i < 0, G i ≤ r ∧ r < G (i + 1)
  | zero => linarith
  | succ n ih =>
    --> ih : r < G n → ∃ i < n, G i ≤ r ∧ r < G (i + 1);  h' : r < G (n + 1)
    --> ⊢ ∃ i < n + 1, G i ≤ r ∧ r < G (i + 1)
    rcases lt_or_ge r (G n) with a | a
    --> a : r < G n
    · obtain ⟨i, a, b⟩ := ih a; /-> i : ℕ;  a : i < n;  b : G i ≤ r ∧ r < G (i + 1) -/ exact ⟨i, by omega, b⟩
    --> a : G n ≤ r
    · exact ⟨n, by omega, a, h'⟩
lemma one_le_prod {a b c d : ℝ} (h : 1 ≤ a * b) (ha : 0 ≤ a) (h1 : a ≤ c) (h2 : b ≤ d) : 1 ≤ c * d :=
  h.trans (mul_le_mul h1 h2 (by by_contra! n; nlinarith) (ha.trans h1))
lemma ru_rp (H : Rad.Facts) (hg : g < 16) (h : 0 < r) : 1 ≤ ru g r * rp g r := by
  obtain ⟨-, h1, h2, h3, h4, h5⟩ := H.1 g hg
  --> h1 : 0 < RR g;  h2 : √(RV g 2) ≤ RT g;  h3 : RB g 0 + RT g ^ 2 ≤ 0;  h4 : ∀ m < RM g, RB g 0 ≤ RB g m
  --> h5 : 1 ≤ RQ g 2 * (2 / √π * (RT g - √(RV g 2))) * rexp (-(RB g 0 + RT g ^ 2) * RR g ^ 2) * ∑ m ∈ range (RM g), if m = 0 then RD g m else min (RD g m) 0 * rexp (-(RB g m - RB g 0) * RR g ^ 2)
  rcases lt_or_ge r (RR g) with c | c
  --> c : r < RR g
  · obtain ⟨i, hi, a, b⟩ := locate (r := r) (RG g) 300000 (by simp [RG, h.le]) (by simpa [RG, abs_of_pos h1])
    --> i : ℕ;  hi : i < 300000;  a : RG g i ≤ r;  b : r < RG g (i + 1)
    have := H.2.1 g hg i hi
    --> this : 1 ≤ RU g (RG g (i + 1)) * RP g (RG g i ^ 2) (RG g (i + 1) ^ 2)
    rw [ru_eq (h.trans b)] at this
    --> this : 1 ≤ ru g (RG g (i + 1)) * RP g (RG g i ^ 2) (RG g (i + 1) ^ 2)
    refine one_le_prod this (ru_nn (h.trans b)) (ru_anti h b.le) (sum_le_sum fun m _ => ?_)
    --> m : ℕ;  x✝ : m ∈ range (RM g)
    --> ⊢ RD g m * rexp (-RB g m * if 0 ≤ RD g m * RB g m then RG g (i + 1) ^ 2 else RG g i ^ 2) ≤ RD g m * rexp (-RB g m * r ^ 2)
    have a2 : RG g i ^ 2 ≤ r ^ 2 := pow_le_pow_left₀ (by unfold RG; positivity) a 2
    have b2 := pow_le_pow_left₀ h.le b.le 2
    --> b2 : r ^ 2 ≤ RG g (i + 1) ^ 2
    have k (d b u v : ℝ) (h : d * b * v ≤ d * b * u) : d * exp (-b * u) ≤ d * exp (-b * v) := by
      rcases lt_trichotomy d 0 with q | q | q
      --> q : d < 0
      · exact mul_le_mul_of_nonpos_left (exp_le_exp.2 (by nlinarith)) q.le
      --> q : d = 0
      · simp [q]
      --> q : 0 < d
      · exact mul_le_mul_of_nonneg_left (exp_le_exp.2 (by nlinarith)) q.le
    apply k; split_ifs with e
    --> e : 0 ≤ RD g m * RB g m  ⊢ RD g m * RB g m * r ^ 2 ≤ RD g m * RB g m * RG g (i + 1) ^ 2
    · exact mul_le_mul_of_nonneg_left b2 e
    --> e : ¬0 ≤ RD g m * RB g m  ⊢ RD g m * RB g m * r ^ 2 ≤ RD g m * RB g m * RG g i ^ 2
    · exact mul_le_mul_of_nonpos_left a2 (not_le.1 e).le
  --> c : RR g ≤ r
  · have c2 := pow_le_pow_left₀ h1.le c 2
    --> c2 : RR g ^ 2 ≤ r ^ 2
    have q := rqp g 2
    --> q : 0 ≤ RQ g 2
    have t := sub_nonneg.2 h2
    --> t : 0 ≤ RT g - √(RV g 2)
    rw [show ru g r * rp g r = (ru g r * exp (-RB g 0 * r ^ 2)) * (rp g r / exp (-RB g 0 * r ^ 2)) by field_simp]
    --> ⊢ 1 ≤ ru g r * rexp (-RB g 0 * r ^ 2) * (rp g r / rexp (-RB g 0 * r ^ 2))
    refine one_le_prod h5 (by positivity) ?_ ?_
    --> ⊢ RQ g 2 * (2 / √π * (RT g - √(RV g 2))) * rexp (-(RB g 0 + RT g ^ 2) * RR g ^ 2) ≤ ru g r * rexp (-RB g 0 * r ^ 2)
    · have i := intervalIntegral.integral_mono_on (μ := volume) (f := fun _ => exp (-RT g ^ 2 * r ^ 2)) (g := fun t => exp (-t ^ 2 * r ^ 2)) h2 (by simp) (Continuous.intervalIntegrable (by fun_prop) _ _) (fun t ht => by
        --> t : ℝ;  ht : t ∈ Set.Icc (√(RV g 2)) (RT g)  ⊢ rexp (-RT g ^ 2 * r ^ 2) ≤ rexp (-t ^ 2 * r ^ 2)
        have := (sqrt_nonneg _).trans ht.1
        --> this : 0 ≤ t
        simp only [neg_mul]; gcongr; /-> ⊢ t ≤ RT g -/ exact ht.2)
      --> i : ∫ (u : ℝ) in √(RV g 2)..RT g, rexp (-RT g ^ 2 * r ^ 2) ≤ ∫ (u : ℝ) in √(RV g 2)..RT g, rexp (-u ^ 2 * r ^ 2)
      rw [intervalIntegral.integral_const, smul_eq_mul] at i
      --> i : (RT g - √(RV g 2)) * rexp (-RT g ^ 2 * r ^ 2) ≤ ∫ (u : ℝ) in √(RV g 2)..RT g, rexp (-u ^ 2 * r ^ 2)
      have i2 := mul_le_mul_of_nonneg_left i (show 0 ≤ 2 / √π by positivity)
      --> i2 : 2 / √π * ((RT g - √(RV g 2)) * rexp (-RT g ^ 2 * r ^ 2)) ≤ 2 / √π * ∫ (u : ℝ) in √(RV g 2)..RT g, rexp (-u ^ 2 * r ^ 2)
      rw [← soft_sub] at i2
      --> i2 : 2 / √π * ((RT g - √(RV g 2)) * rexp (-RT g ^ 2 * r ^ 2)) ≤ softCoulomb (RT g) r - softCoulomb (√(RV g 2)) r
      have i3 : _ ≤ ru g r := (mul_le_mul_of_nonneg_left (i2.trans (sub_le_sub_right (softCoulomb_le _ h) _)) q).trans (single_le_sum (fun k _ => ru_t h k) (by simp))
      --> i3 : RQ g 2 * (2 / √π * ((RT g - √(RV g 2)) * rexp (-RT g ^ 2 * r ^ 2))) ≤ ru g r
      refine le_trans ?_ (mul_le_mul_of_nonneg_right i3 (exp_pos _).le)
      --> ⊢ … ≤ RQ g 2 * (2 / √π * ((RT g - √(RV g 2)) * rexp (-RT g ^ 2 * r ^ 2))) * rexp (-RB g 0 * r ^ 2)
      simp only [mul_assoc, ← exp_add]; gcongr _ * (_ * (_ * exp ?_)); /-> ⊢ -(RB g 0 + RT g ^ 2) * RR g ^ 2 ≤ -RT g ^ 2 * r ^ 2 + -RB g 0 * r ^ 2 -/ nlinarith
    --> ⊢ (∑ m ∈ range (RM g), if m = 0 then RD g m else min (RD g m) 0 * rexp (-(RB g m - RB g 0) * RR g ^ 2)) ≤ rp g r / rexp (-RB g 0 * r ^ 2)
    · rw [rp, sum_div]; refine sum_le_sum fun m hm => ?_
      --> m : ℕ;  hm : m ∈ range (RM g)
      --> ⊢ (if m = 0 then RD g m else …) ≤ RD g m * rexp (-RB g m * r ^ 2) / rexp (-RB g 0 * r ^ 2)
      rw [mul_div_assoc, ← exp_sub]; split_ifs with e
      --> e : m = 0  ⊢ RD g m ≤ RD g m * rexp (-RB g m * r ^ 2 - -RB g 0 * r ^ 2)
      · simp [e]
      --> e : ¬m = 0
      --> ⊢ min (RD g m) 0 * rexp (-(RB g m - RB g 0) * RR g ^ 2) ≤ RD g m * rexp (-RB g m * r ^ 2 - -RB g 0 * r ^ 2)
      · have := h4 m (mem_range.1 hm)
        --> this : RB g 0 ≤ RB g m
        exact (mul_le_mul_of_nonpos_left (exp_le_exp.2 (by nlinarith)) (min_le_right _ _)).trans (mul_le_mul_of_nonneg_right (min_le_left _ _) (exp_pos _).le)
lemma ru_up (H : Rad.Facts) (hg : g < 15) (h : 0 < r) : ru g r ≤ ∑ k ∈ range 18, |UCd (g * 18 + k)| * exp (-CA (g * 18 + k) * r ^ 2) + |Hh| / r ^ 2 + |Ud g| := by
  obtain ⟨h1, h2, h3⟩ := H.2.2.1 g hg
  --> h1 : (∑ k ∈ range 3, RQ g k) * UG 0 ≤ |Hh|;  h2 : RU g (UG 8600) ≤ |Ud g|
  --> h3 : ∀ i < 8600, RU g (UG i) ≤ ∑ k ∈ range 18, |UCd (g * 18 + k)| * rexp (-CA (g * 18 + k) * UG (i + 1) ^ 2) + |Hh| / UG (i + 1) ^ 2 + |Ud g|
  have up (i) : 0 < UG i := by unfold UG; /-> ⊢ 0 < 1e-6 * 1.002 ^ i -/ positivity
  generalize UG = G at *
  --> G : ℕ → ℝ;  h1 : (∑ k ∈ range 3, RQ g k) * G 0 ≤ |Hh|;  h2 : RU g (G 8600) ≤ |Ud g|
  --> h3 : ∀ i < 8600, RU g (G i) ≤ ∑ k ∈ range 18, |UCd (g * 18 + k)| * rexp (-CA (g * 18 + k) * G (i + 1) ^ 2) + |Hh| / G (i + 1) ^ 2 + |Ud g|
  --> up : ∀ (i : ℕ), 0 < G i
  rcases lt_or_ge r (G 0) with c | c
  --> c : r < G 0
  · refine le_add_of_le_of_nonneg (le_add_of_nonneg_of_le (by positivity) ?_) (abs_nonneg _)
    --> ⊢ ru g r ≤ |Hh| / r ^ 2
    rw [le_div_iff₀ (by positivity)]; refine le_trans ?_ h1
    --> ⊢ ru g r * r ^ 2 ≤ (∑ k ∈ range 3, RQ g k) * G 0
    rw [ru, sum_mul, sum_mul]; refine sum_le_sum fun k _ => ?_
    --> k : ℕ;  x✝ : k ∈ range 3  ⊢ RQ g k * (1 / r - softCoulomb (√(RV g k)) r) * r ^ 2 ≤ RQ g k * G 0
    rw [mul_assoc]; refine mul_le_mul_of_nonneg_left ?_ (rqp _ _)
    --> ⊢ (1 / r - softCoulomb (√(RV g k)) r) * r ^ 2 ≤ G 0
    have := mul_nonneg (softCoulomb_nonneg (sqrt_nonneg (RV g k)) r) (sq_nonneg r)
    --> this : 0 ≤ softCoulomb (√(RV g k)) r * r ^ 2
    have : 1 / r * r ^ 2 = r := by field_simp
    linarith
  --> c : G 0 ≤ r
  rcases lt_or_ge r (G 8600) with d | d
  --> d : r < G 8600
  · obtain ⟨i, hi, a, b⟩ := locate G _ c d
    --> i : ℕ;  hi : i < 8600;  a : G i ≤ r;  b : r < G (i + 1)
    refine ((ru_anti (up i) a).trans (ru_eq (up i) ▸ h3 i hi)).trans ?_
    --> ⊢ ∑ k ∈ range 18, |UCd (g * 18 + k)| * rexp (-CA (g * 18 + k) * G (i + 1) ^ 2) + |Hh| / G (i + 1) ^ 2 + |Ud g| ≤ …
    simp only [neg_mul]; gcongr; /-> x : ℕ;  a✝ : x ∈ range 18  ⊢ 0 ≤ CA (g * 18 + x) -/ exact (cap _).le
  --> d : G 8600 ≤ r
  · exact le_add_of_nonneg_of_le (by positivity) ((ru_anti (up _) d).trans (ru_eq (up _) ▸ h2))
def cg (j : ℕ) : Fn := gs (CA j) (pt (CX j))
@[fun_prop] lemma tcg (j) : Trial (cg j) := tgs (cap j)
lemma cx_nu {k} (hg : g < 15) (hk : k < 18) : pt (CX (g * 18 + k)) = nu g := by
  simp only [pt, nu, CX, if_pos (show g * 18 + k < 270 by omega), dv hk]
end AD
end
end

-- Module Oct
def Oct.Facts : Prop :=
  (∀ «b» : ℕ, «b» < (Numerics.«KK») → ((∀ «i» : ℕ, «i» < (Numerics.«KN» «b») → ((Numerics.«KI» «b» «i») < (Numerics.«VN» (Numerics.«KL» «b»)))) ∧ ((((Numerics.«Vfar» (Numerics.«KL» «b») «b» (Numerics.«KH» «b») (Numerics.«KX» «b» (0 : ℕ)) (Numerics.«KX» «b» (1 : ℕ)) … (the rest restates the numerics in Lean)
section
noncomputable section
namespace AD
open QM Real Finset Numerics
lemma vterm {c a h x y z u v w : ℝ} (ha : 0 < a) (hu : |u| ≤ h) (hv : |v| ≤ h) (hw : |w| ≤ h) :
    c * exp (-a * ((x + u) ^ 2 + (y + v) ^ 2 + (z + w) ^ 2)) ≤ Vk c a h x y z (Vw c a h x y z) - 2 * (Vw c a h x y z * a * (x * u + y * v + z * w)) := by
  by_cases e : Vw c a h x y z = 0
  --> e : Vw c a h x y z = 0
  · simp only [e, Vk, if_true, zero_mul, mul_zero, sub_zero]; split_ifs with p
    --> p : 0 < c  ⊢ c * rexp (-a * ((x + u) ^ 2 + (y + v) ^ 2 + (z + w) ^ 2)) ≤ c * Vtop a h x y z
    · have k (x u : ℝ) (hu : |u| ≤ h) : max (|x| - h) 0 ^ 2 ≤ (x + u) ^ 2 := by
        rw [← sq_abs (x + u)]; gcongr; refine max_le ?_ (abs_nonneg _)
        --> ⊢ |x| - h ≤ |x + u|
        have := abs_sub (x + u) u; simp only [add_sub_cancel_right] at this; /-> this : |x| ≤ |x + u| + |u| -/ linarith
      simp only [Vtop, neg_mul]; /-> ⊢ c * rexp (-(a * …)) ≤ c * rexp (-(a * (max (|x| - h) 0 ^ 2 + max (|y| - h) 0 ^ 2 + max (|z| - h) 0 ^ 2))) -/ gcongr c * exp (-(a * (?_ + ?_ + ?_))) <;> apply k <;> assumption
    --> p : ¬0 < c  ⊢ c * rexp (-a * ((x + u) ^ 2 + (y + v) ^ 2 + (z + w) ^ 2)) ≤ 0
    · exact mul_nonpos_of_nonpos_of_nonneg (not_lt.1 p) (exp_pos _).le
  --> e : ¬Vw c a h x y z = 0
  rw [Vk, if_neg e]
  --> ⊢ … ≤ (Vw c a h x y z * if 0 < c then 1 + (2 * a * h * (|x| + |y| + |z|)) ^ 2 else 1 - 3 * a * h * h) - …
  simp only [Vw, ite_eq_left_iff, Classical.not_imp] at e
  --> e : ¬9 < a * (x * x + y * y + z * z) ∧ (¬1 < if 0 < c then 2 * a * h * (|x| + |y| + |z|) else 3 * a * h * h) ∧ ¬c * rexp (-(a * (x * x + y * y + z * z))) = 0
  simp only [Vw, if_neg e.1, if_neg e.2.1]
  --> ⊢ … ≤ (c * rexp (-(a * (x * x + y * y + z * z))) * …) - 2 * (c * rexp (-(a * (x * x + y * y + z * z))) * a * (x * u + y * v + z * w))
  have e2 := not_lt.1 e.2.1; clear e
  --> e2 : (if 0 < c then 2 * a * h * (|x| + |y| + |z|) else 3 * a * h * h) ≤ 1
  rw [show -a * ((x + u) ^ 2 + (y + v) ^ 2 + (z + w) ^ 2) = -(a * (x * x + y * y + z * z)) + (-(2 * a * (x * u + y * v + z * w)) - a * (u ^ 2 + v ^ 2 + w ^ 2)) by ring, exp_add]
  --> ⊢ c * (… * rexp (-(2 * a * (x * u + y * v + z * w)) - a * (u ^ 2 + v ^ 2 + w ^ 2))) ≤ (… * if 0 < c then 1 + (2 * a * h * (|x| + |y| + |z|)) ^ 2 else 1 - 3 * a * h * h) - 2 * (c * rexp (-(a * (x * x + y * y + z * z))) * a * (x * u + y * v + z * w))
  have E := exp_pos (-(a * (x * x + y * y + z * z)))
  --> E : 0 < rexp (-(a * (x * x + y * y + z * z)))
  generalize exp (-(a * (x * x + y * y + z * z))) = t at *
  --> t : ℝ;  E : 0 < t  ⊢ c * (t * …) ≤ (c * t * …) - 2 * (c * t * a * (x * u + y * v + z * w))
  split_ifs at e2 ⊢ with p
  --> p : 0 < c;  e2 : 2 * a * h * (|x| + |y| + |z|) ≤ 1
  --> ⊢ … ≤ c * t * (1 + (2 * a * h * (|x| + |y| + |z|)) ^ 2) - …
  · have l : |-(2 * a * (x * u + y * v + z * w))| ≤ 2 * a * h * (|x| + |y| + |z|) := by
      rw [abs_neg, abs_mul, abs_of_pos (by positivity), mul_assoc _ h]; gcongr
      --> ⊢ |x * u + y * v + z * w| ≤ h * (|x| + |y| + |z|)
      refine (abs_add_three _ _ _).trans ?_
      --> ⊢ |x * u| + |y * v| + |z * w| ≤ h * (|x| + |y| + |z|)
      simp only [abs_mul]; /-> ⊢ |x| * |u| + |y| * |v| + |z| * |w| ≤ h * (|x| + |y| + |z|) -/ nlinarith [abs_nonneg x, abs_nonneg y, abs_nonneg z]
    have l1 := (abs_le.1 (abs_exp_sub_one_sub_id_le (l.trans e2))).2.trans (sq_le_sq' (abs_le.1 l).1 (abs_le.1 l).2)
    --> l1 : rexp (-(2 * a * (x * u + y * v + z * w))) - 1 - -(2 * a * (x * u + y * v + z * w)) ≤ (2 * a * h * (|x| + |y| + |z|)) ^ 2
    have l2 := exp_le_exp.2 (sub_le_self (-(2 * a * (x * u + y * v + z * w))) (show 0 ≤ a * (u ^ 2 + v ^ 2 + w ^ 2) by positivity))
    --> l2 : rexp (-(2 * a * (x * u + y * v + z * w)) - a * (u ^ 2 + v ^ 2 + w ^ 2)) ≤ rexp (-(2 * a * (x * u + y * v + z * w)))
    linarith [mul_le_mul_of_nonneg_left (add_le_add l1 l2) (mul_pos p E).le]
  --> p : ¬0 < c;  e2 : 3 * a * h * h ≤ 1  ⊢ … ≤ c * t * (1 - 3 * a * h * h) - …
  · have k {u : ℝ} (l : |u| ≤ h) := mul_le_mul_of_nonneg_left (sq_le_sq' (abs_le.1 l).1 (abs_le.1 l).2) ha.le
    --> k : ∀ {u : ℝ}, |u| ≤ h → a * u ^ 2 ≤ a * h ^ 2
    have l := add_one_le_exp (-(2 * a * (x * u + y * v + z * w)) - a * (u ^ 2 + v ^ 2 + w ^ 2))
    --> l : -(2 * a * (x * u + y * v + z * w)) - a * (u ^ 2 + v ^ 2 + w ^ 2) + 1 ≤ rexp (-(2 * a * (x * u + y * v + z * w)) - a * (u ^ 2 + v ^ 2 + w ^ 2))
    linarith [mul_le_mul_of_nonpos_left (add_le_add (add_le_add l (k hu)) (add_le_add (k hv) (k hw))) (mul_nonpos_of_nonpos_of_nonneg (not_lt.1 p) E.le)]
lemma vap (l j) : 0 < VA l j := by unfold VA; /-> ⊢ 0 < if l = 2 then Bt else CA j -/ split_ifs <;> exact exp_pos _
def vs (l : ℕ) (p : Space) := ∑ j ∈ range (VN l), VC l j * gs (VA l j) (pt (VX l j)) p
def vk (l b : ℕ) (p : Space) := ∑ j ∈ range (KN b), VC l (KI b j) * gs (VA l (KI b j)) (pt (VX l (KI b j))) p
lemma vcell {l B} {p : Space} {h x y z : ℝ} (hu : |p 0 - x| ≤ h) (hv : |p 1 - y| ≤ h) (hw : |p 2 - z| ≤ h) : vk l B p ≤ Vcell l B h x y z := by
  have k (a b c : ℝ) : (if a = 0 then 0 else a * b * c) = a * b * c := by split_ifs with h <;> simp [h]
  have m {u : ℝ} (hu : |u| ≤ h) (g : ℝ) : -(g * u) ≤ |g| * h := (neg_le_abs _).trans (by rw [abs_mul]; /-> u : ℝ;  hu : |u| ≤ h;  g : ℝ  ⊢ |g| * |u| ≤ |g| * h -/ gcongr)
  have n (s a b c : ℝ) : s - 2 * (a * (p 0 - x) + b * (p 1 - y) + c * (p 2 - z)) ≤ s + 2 * h * (|a| + |b| + |c|) := by linarith [m hu a, m hv b, m hw c]
  simp only [Vcell, k]; refine le_trans ?_ (n _ _ _ _)
  simp only [sum_mul, ← sum_add_distrib, mul_sum, ← sum_sub_distrib]
  refine sum_le_sum fun i _ => ?_
  --> i : ℕ;  x✝ : i ∈ range (KN B)  ⊢ (long)
  generalize KI B i = j
  --> j : ℕ  ⊢ (long)
  have := vterm (c := VC l j) (x := x - VX l j 0) (y := y - VX l j 1) (z := z - VX l j 2) (vap l j) hu hv hw
  simp only [sub_add_sub_cancel'] at this
  rw [gs, nsq]; exact this.trans (le_of_eq (by ring))
lemma vrec {l B} {p : Space} (n) : ∀ h x y z : ℝ, Vrec n l B h x y z = 0 → |p 0 - x| ≤ h → |p 1 - y| ≤ h → |p 2 - z| ≤ h → vk l B p ≤ KB B := by
  induction n with
  --> ⊢ ∀ (h x y z : ℝ), Vrec 0 l B h x y z = 0 → …
  | zero => intro h x y z e; rw [Vrec] at e; /-> h x y z : ℝ;  e : (if 0 = 0 then 1 else if Vcell l B h x y z ≤ KB B then 0 else ∑ j ∈ range 8, Vrec (0 - 1) l B (h / 2) (x + h * (↑(j % 2) - 1 / 2)) (y + h * (↑(j / 2 % 2) - 1 / 2)) (z + h * (↑(j / 4) - 1 / 2))) = 0 -/ simp at e
  | succ n ih =>
    --> ih : ∀ (h x y z : ℝ), Vrec n l B h x y z = 0 → |p.ofLp 0 - x| ≤ h → |p.ofLp 1 - y| ≤ h → |p.ofLp 2 - z| ≤ h → vk l B p ≤ KB B
    --> ⊢ ∀ (h x y z : ℝ), Vrec (n + 1) l B h x y z = 0 → …
    intro h x y z e a b c
    --> h x y z : ℝ;  e : Vrec (n + 1) l B h x y z = 0;  a : |p.ofLp 0 - x| ≤ h;  b : |p.ofLp 1 - y| ≤ h
    --> c : |p.ofLp 2 - z| ≤ h
    rw [Vrec, if_neg (by omega)] at e; split_ifs at e with q
    --> q : Vcell l B h x y z ≤ KB B;  e : 0 = 0
    · exact (vcell a b c).trans q
    --> q : ¬Vcell l B h x y z ≤ KB B
    --> e : ∑ j ∈ range 8, Vrec (n + 1 - 1) l B (h / 2) (x + h * (↑(j % 2) - 1 / 2)) (y + h * (↑(j / 2 % 2) - 1 / 2)) (z + h * (↑(j / 4) - 1 / 2)) = 0
    have k {u x : ℝ} (a : |u - x| ≤ h) : ∃ i : ℕ, i < 2 ∧ |u - (x + h * (i - 1 / 2))| ≤ h / 2 := by
      simp only [abs_le] at a ⊢
      --> a : -h ≤ u - x ∧ u - x ≤ h
      --> ⊢ ∃ i < 2, -(h / 2) ≤ u - (x + h * (↑i - 1 / 2)) ∧ u - (x + h * (↑i - 1 / 2)) ≤ h / 2
      rcases le_total u x with t | t
      --> t : u ≤ x
      · refine ⟨0, by omega, ?_, ?_⟩ <;> push_cast <;> linarith
      --> t : x ≤ u
      · refine ⟨1, by omega, ?_, ?_⟩ <;> push_cast <;> linarith
    obtain ⟨i, hi, a⟩ := k a; obtain ⟨j, hj, b⟩ := k b; obtain ⟨m, hm, c⟩ := k c
    --> i : ℕ;  hi : i < 2;  a : |p.ofLp 0 - (x + h * (↑i - 1 / 2))| ≤ h / 2;  j : ℕ;  hj : j < 2
    --> b : |p.ofLp 1 - (y + h * (↑j - 1 / 2))| ≤ h / 2;  m : ℕ;  hm : m < 2
    --> c : |p.ofLp 2 - (z + h * (↑m - 1 / 2))| ≤ h / 2
    obtain ⟨t, ht, rfl, rfl, rfl⟩ : ∃ t < 8, t % 2 = i ∧ t / 2 % 2 = j ∧ t / 4 = m := ⟨i + 2 * j + 4 * m, by omega⟩
    exact ih _ _ _ _ (sum_eq_zero_iff.1 e t (mem_range.2 ht)) a b c
lemma vtop {c a h x y z u v w : ℝ} (ha : 0 < a) (hu : |u| ≤ h) (hv : |v| ≤ h) (hw : |w| ≤ h) :
    c * exp (-a * ((x + u) ^ 2 + (y + v) ^ 2 + (z + w) ^ 2)) ≤ Vk c a h x y z 0 := …  -- left out, as it's much like another proof
lemma vout (H : Oct.Facts) {l} {p : Space} (n) : ∀ (B) (h x y z : ℝ), Vout n l B h x y z = 0 → |p 0 - x| ≤ h → |p 1 - y| ≤ h → |p 2 - z| ≤ h → vs l p ≤ VB l := by
  induction n with
  --> ⊢ ∀ (B : ℕ) (h x y z : ℝ), Vout 0 l B h x y z = 0 → …
  | zero => intro B h x y z e; rw [Vout] at e; /-> B : ℕ;  h x y z : ℝ;  e : (if 0 = 0 then 1 else if B < KK then if KL B = l ∧ KH B = h ∧ KX B 0 = x ∧ KX B 1 = y ∧ KX B 2 = z then 0 else 1 else ∑ j ∈ range 8, Vout (0 - 1) l (KC (B - KK) j) (h / 2) (x + h * (↑(j % 2) - 1 / 2)) (y + h * (↑(j / 2 % 2) - 1 / 2)) (z + h * (↑(j / 4) - 1 / 2))) = 0 -/ simp at e
  | succ n ih =>
    --> ih : ∀ (B : ℕ) (h x y z : ℝ), Vout n l B h x y z = 0 → |p.ofLp 0 - x| ≤ h → |p.ofLp 1 - y| ≤ h → |p.ofLp 2 - z| ≤ h → vs l p ≤ VB l
    --> ⊢ ∀ (B : ℕ) (h x y z : ℝ), Vout (n + 1) l B h x y z = 0 → …
    intro B h x y z e a b c
    --> B : ℕ;  h x y z : ℝ;  e : Vout (n + 1) l B h x y z = 0;  a : |p.ofLp 0 - x| ≤ h
    --> b : |p.ofLp 1 - y| ≤ h;  c : |p.ofLp 2 - z| ≤ h
    rw [Vout, if_neg (by omega)] at e; split_ifs at e with q r
    --> q : B < KK;  r : KL B = l ∧ KH B = h ∧ KX B 0 = x ∧ KX B 1 = y ∧ KX B 2 = z;  e : 0 = 0
    · obtain ⟨h1, h2, h3⟩ := H.1 B q
      --> h1 : ∀ i < KN B, KI B i < VN (KL B)
      --> h2 : Vfar (KL B) B (KH B) (KX B 0) (KX B 1) (KX B 2) + KB B ≤ VB (KL B)
      --> h3 : Vrec 25 (KL B) B (KH B) (KX B 0) (KX B 1) (KX B 2) = 0
      obtain ⟨r1, r2, r3, r4, r5⟩ := r
      --> r1 : KL B = l;  r2 : KH B = h;  r3 : KX B 0 = x;  r4 : KX B 1 = y;  r5 : KX B 2 = z
      simp only [r1, r2, r3, r4, r5] at h1 h2 h3
      --> h1 : ∀ i < KN B, KI B i < VN l;  h2 : Vfar l B h x y z + KB B ≤ VB l;  h3 : Vrec 25 l B h x y z = 0
      refine le_trans ?_ ((add_le_add le_rfl (vrec _ _ _ _ _ h3 a b c)).trans h2)
      --> ⊢ vs l p ≤ Vfar l B h x y z + vk l B p
      have s := dt_scat (x := fun j => VC l j * gs (VA l j) (pt (VX l j)) p) (y := fun _ => 1) h1
      --> s : (dt (VN l) (fun j => VC l j * gs (VA l j) (pt (VX l j)) p) fun a => ∑ i ∈ range (KN B), if KI B i = a then 1 else 0) = dt (KN B) (fun x => 1) fun i => VC l (KI B i) * gs (VA l (KI B i)) (pt (VX l (KI B i))) p
      simp only [dt, one_mul] at s
      --> s : (∑ x ∈ range (VN l), VC l x * gs (VA l x) (pt (VX l x)) p * ∑ i ∈ range (KN B), if KI B i = x then 1 else 0) = ∑ x ∈ range (KN B), VC l (KI B x) * gs (VA l (KI B x)) (pt (VX l (KI B x))) p
      rw [vk, ← s, Vfar, ← sum_add_distrib]; refine sum_le_sum fun j _ => ?_
      --> j : ℕ;  x✝ : j ∈ range (VN l)
      --> ⊢ VC l j * gs (VA l j) (pt (VX l j)) p ≤ Vk ((1 - ↑(∑ i ∈ range (KN B), if KI B i = j then 1 else 0)) * VC l j) (VA l j) h (x - VX l j 0) (y - VX l j 1) (z - VX l j 2) 0 + VC l j * gs (VA l j) (pt (VX l j)) p * ∑ i ∈ range (KN B), if KI B i = j then 1 else 0
      refine le_trans (le_of_eq ?_) (add_le_add (vtop (vap l j) a b c) le_rfl)
      --> ⊢ … = … * VC l j * rexp (-VA l j * ((x - VX l j 0 + (p.ofLp 0 - x)) ^ 2 + (y - VX l j 1 + (p.ofLp 1 - y)) ^ 2 + (z - VX l j 2 + (p.ofLp 2 - z)) ^ 2)) + …
      rw [gs, nsq]; simp only [sub_add_sub_cancel', PiLp.sub_apply, show ∀ F, pt F 0 = F 0 from fun _ => rfl, show ∀ F, pt F 1 = F 1 from fun _ => rfl, show ∀ F, pt F 2 = F 2 from fun _ => rfl]
      --> ⊢ VC l j * rexp (-VA l j * ((p.ofLp 0 - VX l j 0) ^ 2 + (p.ofLp 1 - VX l j 1) ^ 2 + (p.ofLp 2 - VX l j 2) ^ 2)) = … * rexp (-VA l j * ((p.ofLp 0 - VX l j 0) ^ 2 + (p.ofLp 1 - VX l j 1) ^ 2 + (p.ofLp 2 - VX l j 2) ^ 2)) + VC l j * rexp (-VA l j * ((p.ofLp 0 - VX l j 0) ^ 2 + (p.ofLp 1 - VX l j 1) ^ 2 + (p.ofLp 2 - VX l j 2) ^ 2)) * …
      push_cast; /-> ⊢ … = (1 - ∑ x ∈ range (KN B), if KI B x = j then 1 else 0) * VC l j * … + … -/ ring
    --> q : ¬B < KK
    --> e : ∑ j ∈ range 8, Vout (n + 1 - 1) l (KC (B - KK) j) (h / 2) (x + h * (↑(j % 2) - 1 / 2)) (y + h * (↑(j / 2 % 2) - 1 / 2)) (z + h * (↑(j / 4) - 1 / 2)) = 0
    have k {u x : ℝ} (a : |u - x| ≤ h) : ∃ i : ℕ, i < 2 ∧ |u - (x + h * (i - 1 / 2))| ≤ h / 2 := by
      simp only [abs_le] at a ⊢
      --> a : -h ≤ u - x ∧ u - x ≤ h
      --> ⊢ ∃ i < 2, -(h / 2) ≤ u - (x + h * (↑i - 1 / 2)) ∧ u - (x + h * (↑i - 1 / 2)) ≤ h / 2
      rcases le_total u x with t | t
      --> t : u ≤ x
      · refine ⟨0, by omega, ?_, ?_⟩ <;> push_cast <;> linarith
      --> t : x ≤ u
      · refine ⟨1, by omega, ?_, ?_⟩ <;> push_cast <;> linarith
    obtain ⟨i, hi, a⟩ := k a; obtain ⟨j, hj, b⟩ := k b; obtain ⟨m, hm, c⟩ := k c
    --> i : ℕ;  hi : i < 2;  a : |p.ofLp 0 - (x + h * (↑i - 1 / 2))| ≤ h / 2;  j : ℕ;  hj : j < 2
    --> b : |p.ofLp 1 - (y + h * (↑j - 1 / 2))| ≤ h / 2;  m : ℕ;  hm : m < 2
    --> c : |p.ofLp 2 - (z + h * (↑m - 1 / 2))| ≤ h / 2
    obtain ⟨t, ht, rfl, rfl, rfl⟩ : ∃ t < 8, t % 2 = i ∧ t / 2 % 2 = j ∧ t / 4 = m := ⟨i + 2 * j + 4 * m, by omega⟩
    exact ih _ _ _ _ _ (sum_eq_zero_iff.1 e t (mem_range.2 ht)) a b c
lemma vall (H : Oct.Facts) {l} (hl : l < 3) (p) : vs l p ≤ VB l := by
  obtain ⟨a, b, c⟩ := H.2.1 l hl
  --> a : ∀ j < VN l, ∀ k < 3, |VX l j k| ≤ 20
  --> b : ∑ j ∈ range (VN l), max (VC l j) 0 * rexp (-VA l j * 400) ≤ VB l
  --> c : Vout 30 l (KR l) 40 0 0 0 = 0
  by_cases h : ∀ k, |p k - 0| ≤ 40
  --> h : ∀ (k : Fin 3), |p.ofLp k - 0| ≤ 40
  · exact vout H _ _ _ _ _ _ c (h 0) (h 1) (h 2)
  --> h : ¬∀ (k : Fin 3), |p.ofLp k - 0| ≤ 40
  push Not at h; obtain ⟨k, h⟩ := h
  --> k : Fin 3;  h : 40 < |p.ofLp k - 0|
  refine le_trans (sum_le_sum fun j hj => mul_le_mul (le_max_left _ _) ?_ (gs_pos _).le (le_max_right _ _)) b
  --> j : ℕ;  hj : j ∈ range (VN l)  ⊢ gs (VA l j) (pt (VX l j)) p ≤ rexp (-VA l j * 400)
  have h1 := a j (mem_range.1 hj) k k.2
  --> h1 : |VX l j ↑k| ≤ 20
  have h2 := PiLp.norm_apply_le (p - pt (VX l j)) k
  --> h2 : ‖(p - pt (VX l j)).ofLp k‖ ≤ ‖p - pt (VX l j)‖
  rw [show (p - pt (VX l j)) k = p k - VX l j k by fin_cases k <;> rfl, Real.norm_eq_abs] at h2
  --> h2 : |p.ofLp k - VX l j ↑k| ≤ ‖p - pt (VX l j)‖
  have h3 := abs_sub_abs_le_abs_sub (p k) (VX l j k)
  --> h3 : |p.ofLp k| - |VX l j ↑k| ≤ |p.ofLp k - VX l j ↑k|
  rw [sub_zero] at h
  --> h : 40 < |p.ofLp k|
  have : 20 ≤ ‖p - pt (VX l j)‖ := by linarith
  exact exp_le_exp.2 (mul_le_mul_of_nonpos_left (by nlinarith) (neg_nonpos.2 (vap l j).le))
def th (a : ℕ) (p : Space) := 1 / (1 + Ct * exp (Bt * ‖p - nu a‖ ^ 2))
lemma ctp : 0 < Ct := exp_pos _
lemma th_pos (a p) : 0 < th a p := by have := ctp; unfold th; /-> this : 0 < Ct  ⊢ 0 < 1 / (1 + Ct * rexp (Bt * ‖p - nu a‖ ^ 2)) -/ positivity
lemma th_sum (H : Oct.Facts) (p) : ∑ a ∈ range 10, th a p ≤ 1 := by
  have c := ctp
  --> c : 0 < Ct
  let o (a) := exp (-Bt / 2 * ‖p - nu a‖ ^ 2)
  have op (a) : 0 < o a := exp_pos _
  let m (a b : ℕ) := if a = b then 0 else o a * o b / Ct
  have mp (a b) : 0 ≤ m a b := by have := op a; have := op b; simp only [m]; /-> this✝ : 0 < o a;  this : 0 < o b  ⊢ 0 ≤ if a = b then 0 else o a * o b / Ct -/ split_ifs <;> positivity
  have h : ∑ a ∈ range 10, ∑ b ∈ range 10, m a b ≤ 2 := by
    refine le_trans (le_of_eq ?_) ((vall H (l := 2) (by omega) p).trans H.2.2.1.1)
    --> ⊢ ∑ a ∈ range 10, ∑ b ∈ range 10, m a b = vs 2 p
    rw [vs, show VN 2 = 10 * 10 from rfl, sum_mul_range]
    --> ⊢ … = ∑ i ∈ range 10, ∑ j ∈ range 10, VC 2 (i * 10 + j) * gs (VA 2 (i * 10 + j)) (pt (VX 2 (i * 10 + j))) p
    refine sum_congr rfl fun a ha => sum_congr rfl fun b hb => ?_
    --> a : ℕ;  ha : a ∈ range 10;  b : ℕ;  hb : b ∈ range 10
    --> ⊢ m a b = VC 2 (a * 10 + b) * gs (VA 2 (a * 10 + b)) (pt (VX 2 (a * 10 + b))) p
    rw [mem_range] at ha hb
    --> ha : a < 10;  hb : b < 10
    simp only [VC, VA, VX, pt, if_true, dv hb, md hb, Nat.mod_eq_of_lt ha, m]; split_ifs; /-> h✝ : a = b  ⊢ 0 = 0 * gs Bt !₂[(NX a 0 + NX b 0) / 2, (NX a 1 + NX b 1) / 2, (NX a 2 + NX b 2) / 2] p -/ · simp
    --> h✝ : ¬a = b
    --> ⊢ o a * o b / Ct = rexp (-Bt / 4 * ∑ x ∈ range 3, (NX a x - NX b x) ^ 2) / Ct * gs Bt !₂[(NX a 0 + NX b 0) / 2, (NX a 1 + NX b 1) / 2, (NX a 2 + NX b 2) / 2] p
    simp only [o, gs, div_mul_eq_mul_div _ Ct, ← exp_add]; congr 2
    --> ⊢ -Bt / 2 * ‖p - nu a‖ ^ 2 + -Bt / 2 * ‖p - nu b‖ ^ 2 = -Bt / 4 * … + -Bt * ‖p - …‖ ^ 2
    simp [nsq, nu, pt, sum_range_succ]; /-> ⊢ -Bt / 2 * ((p.ofLp 0 - NX a 0) ^ 2 + (p.ofLp 1 - NX a 1) ^ 2 + (p.ofLp 2 - NX a 2) ^ 2) + -Bt / 2 * ((p.ofLp 0 - NX b 0) ^ 2 + (p.ofLp 1 - NX b 1) ^ 2 + (p.ofLp 2 - NX b 2) ^ 2) = -Bt / 4 * ((NX a 0 - NX b 0) ^ 2 + (NX a 1 - NX b 1) ^ 2 + (NX a 2 - NX b 2) ^ 2) + -(Bt * ((p.ofLp 0 - (NX a 0 + NX b 0) / 2) ^ 2 + (p.ofLp 1 - (NX a 1 + NX b 1) / 2) ^ 2 + (p.ofLp 2 - (NX a 2 + NX b 2) / 2) ^ 2)) -/ ring
  have sp : 0 < ∑ a ∈ range 10, o a := sum_pos (fun a _ => op a) (by simp)
  rw [← div_self sp.ne', sum_div]; refine sum_le_sum fun a ha => ?_
  --> a : ℕ;  ha : a ∈ range 10  ⊢ th a p ≤ o a / ∑ a ∈ range 10, o a
  have h1 : ∑ b ∈ range 10, m a b ≤ 1 := by
    rw [← add_sum_erase _ _ ha] at h
    --> h : ∑ b ∈ range 10, m a b + ∑ x ∈ (range 10).erase a, ∑ b ∈ range 10, m x b ≤ 2
    have : ∑ b ∈ range 10, m a b ≤ ∑ b ∈ (range 10).erase a, ∑ c ∈ range 10, m b c := by
      rw [← sum_erase _ (show m a a = 0 by simp [m])]
      --> ⊢ ∑ x ∈ (range 10).erase a, m a x ≤ ∑ b ∈ (range 10).erase a, ∑ c ∈ range 10, m b c
      exact sum_le_sum fun b _ => le_trans (by simp [m, eq_comm, mul_comm]) (single_le_sum (fun c _ => mp b c) ha)
    linarith
  rw [← sum_erase _ (show m a a = 0 by simp [m]), sum_congr rfl (fun b hb => show m a b = o a * o b / Ct from if_neg (ne_of_mem_erase hb).symm), ← sum_div, ← mul_sum, div_le_one c] at h1
  --> h1 : o a * ∑ i ∈ (range 10).erase a, o i ≤ Ct
  rw [th, div_le_div_iff₀ (by positivity) sp, ← add_sum_erase _ _ ha]
  --> ⊢ 1 * (o a + ∑ x ∈ (range 10).erase a, o x) ≤ o a * (1 + Ct * rexp (Bt * ‖p - nu a‖ ^ 2))
  have e : o a * o a * exp (Bt * ‖p - nu a‖ ^ 2) = 1 := by simp only [o, ← exp_add, exp_eq_one_iff]; /-> ⊢ -Bt / 2 * ‖p - nu a‖ ^ 2 + -Bt / 2 * ‖p - nu a‖ ^ 2 + Bt * ‖p - nu a‖ ^ 2 = 0 -/ ring
  refine le_of_mul_le_mul_left ?_ (op a); /-> ⊢ o a * (1 * (o a + ∑ x ∈ (range 10).erase a, o x)) ≤ o a * (o a * (1 + Ct * rexp (Bt * ‖p - nu a‖ ^ 2))) -/ linear_combination h1 - Ct * e
end AD
end
end

-- Module Coul
section
noncomputable section
namespace AD
open QM Real Finset Numerics
open Filter Topology
variable {f w : Fn}
lemma swap_t (hf : Test f) {K : ℝ → Fn} (hK : Continuous fun p : ℝ × Space => K p.1 p.2) {m : ℝ} (hm : 0 ≤ m) :
    ∫ x, f x * ∫ t in (0:ℝ)..m, K t x = ∫ t in (0:ℝ)..m, ∫ x, f x * K t x := by
  simp only [intervalIntegral.integral_of_le hm, ← integral_const_mul, ← integral_Icc_eq_integral_Ioc]
  --> ⊢ ∫ (x : Space), ∫ (a : ℝ) in Set.Icc 0 m, f x * K a x ∂volume = ∫ (t : ℝ) in Set.Icc 0 m, ∫ (x : Space), f x * K t x ∂volume
  symm; apply integral_integral_swap
  --> ⊢ Integrable (Function.uncurry fun x y => f y * K x y) ((volume.restrict (Set.Icc 0 m)).prod volume)
  have c : Continuous fun p : ℝ × Space => f p.2 * K p.1 p.2 := (hf.smooth.continuous.comp continuous_snd).mul hK
  have h := (c.continuousOn.integrableOn_compact (μ := volume) ((isCompact_Icc (a := 0) (b := m)).prod hf.compact)).of_forall_diff_eq_zero
    (t := Set.Icc 0 m ×ˢ Set.univ) (measurableSet_Icc.prod .univ) (fun p hp => by
      --> p : ℝ × Space;  hp : p ∈ Set.Icc 0 m ×ˢ Set.univ \ Set.Icc 0 m ×ˢ tsupport f  ⊢ f p.2 * K p.1 p.2 = 0
      rw [image_eq_zero_of_notMem_tsupport (f := f) fun h => hp.2 ⟨hp.1.1, h⟩, zero_mul])
  --> h : IntegrableOn (fun p => f p.2 * K p.1 p.2) (Set.Icc 0 m ×ˢ Set.univ) volume
  rwa [IntegrableOn, Measure.volume_eq_prod, ← Measure.prod_restrict, Measure.restrict_univ] at h
lemma lap_parts (hw : Test w) (hf : ContDiff ℝ (⊤ : ℕ∞) f) : ∫ x, f x * lap w x = -∑ k, ∫ x, pd (unit k) f x * pd (unit k) w x := by
  simp only [lap, mul_sum]
  --> ⊢ ∫ (x : Space), ∑ i, f x * pd (unit i) (pd (unit i) w) x = …
  rw [integral_finsetSum _ fun k _ => ((hw.pd _).pd _).integrable_mul hf.continuous, ← sum_neg_distrib]
  --> ⊢ ∑ i, ∫ (a : Space), f a * pd (unit i) (pd (unit i) w) a = ∑ x, -∫ (x_1 : Space), pd (unit x) f x_1 * pd (unit x) w x_1
  exact sum_congr rfl fun k _ => (hw.pd _).by_parts (hf.of_le (by simp)) _
lemma lap_sym (hw : Test w) (hf : ContDiff ℝ (⊤ : ℕ∞) f) : ∫ x, f x * lap w x = ∫ x, lap f x * w x := by
  rw [lap_parts hw hf]; simp only [lap, sum_mul]
  --> ⊢ -∑ k, ∫ (x : Space), pd (unit k) f x * pd (unit k) w x = ∫ (x : Space), ∑ i, pd (unit i) (pd (unit i) f) x * w x
  have h (k) : ContDiff ℝ (⊤ : ℕ∞) (pd (unit k) f) := by fun_prop
  have h' (k) : ContDiff ℝ (⊤ : ℕ∞) (pd (unit k) (pd (unit k) f)) := by fun_prop
  rw [integral_finsetSum _ fun k _ => hw.integrable_mul (h' k).continuous, ← sum_neg_distrib]
  --> ⊢ ∑ x, -∫ (x_1 : Space), pd (unit x) f x_1 * pd (unit x) w x_1 = ∑ i, ∫ (a : Space), pd (unit i) (pd (unit i) f) a * w a
  exact sum_congr rfl fun k _ => by rw [hw.by_parts ((h k).of_le (by simp)), neg_neg]
lemma lap_gs (a A x) : lap (gs a A) x = (4 * a ^ 2 * ‖x - A‖ ^ 2 - 6 * a) * gs a A x := by
  rw [gs_g, lap_gto]; simp [gto, Fin.sum_univ_three, Fin.prod_univ_three, nsq]; ring
lemma lap_soft (hw : Test w) (A : Space) {m : ℝ} (hm : 0 < m) :
    ∫ x, lap w x * softCoulomb m ‖x - A‖ = -4 / √π * ∫ z, w (A + m⁻¹ • z) * gs 1 0 z := by
  have h1 (t : ℝ) : ∫ x, lap w x * exp (-t ^ 2 * ‖x - A‖ ^ 2) = ∫ x, w x * ((4 * (t ^ 2) ^ 2 * ‖x - A‖ ^ 2 - 6 * t ^ 2) * exp (-t ^ 2 * ‖x - A‖ ^ 2)) := by
    have := lap_sym (f := gs (t ^ 2) A) hw (by rw [gs_g]; /-> ⊢ ContDiff ℝ (↑⊤) (gto (t ^ 2) A fun x => 0) -/ fun_prop)
    --> this : ∫ (x : Space), gs (t ^ 2) A x * lap w x = ∫ (x : Space), lap (gs (t ^ 2) A) x * w x
    simp only [lap_gs] at this; simp only [mul_comm (w _), mul_comm (lap w _)]; /-> this : … = ∫ (x : Space), (4 * (t ^ 2) ^ 2 * ‖x - A‖ ^ 2 - 6 * t ^ 2) * gs (t ^ 2) A x * w x  ⊢ ∫ (x : Space), rexp (-t ^ 2 * ‖x - A‖ ^ 2) * lap w x = ∫ (x : Space), … * rexp (-t ^ 2 * ‖x - A‖ ^ 2) * w x -/ exact this
  have h2 (r : ℝ) : ∫ t in (0:ℝ)..m, (4 * (t ^ 2) ^ 2 * r - 6 * t ^ 2) * exp (-t ^ 2 * r) = -2 * m ^ 3 * exp (-m ^ 2 * r) := by
    rw [intervalIntegral.integral_eq_sub_of_hasDerivAt (f := fun t => -2 * t ^ 3 * exp (-t ^ 2 * r)) _ (Continuous.intervalIntegrable (by fun_prop) _ _)]
    --> ⊢ -2 * m ^ 3 * rexp (-m ^ 2 * r) - -2 * 0 ^ 3 * rexp (-0 ^ 2 * r) = -2 * m ^ 3 * rexp (-m ^ 2 * r)
    · simp
    --> ⊢ ∀ x ∈ Set.uIcc 0 m, HasDerivAt (fun t => -2 * t ^ 3 * rexp (-t ^ 2 * r)) ((4 * (x ^ 2) ^ 2 * r - 6 * x ^ 2) * rexp (-x ^ 2 * r)) x
    · intro t _
      --> t : ℝ;  a✝ : t ∈ Set.uIcc 0 m
      --> ⊢ HasDerivAt (fun t => -2 * t ^ 3 * rexp (-t ^ 2 * r)) ((4 * (t ^ 2) ^ 2 * r - 6 * t ^ 2) * rexp (-t ^ 2 * r)) t
      exact (((hasDerivAt_pow 3 t).const_mul (-2)).mul (((hasDerivAt_pow 2 t).neg.mul_const r).exp)).congr_deriv (by simp; /-> ⊢ -(2 * (3 * t ^ 2) * rexp (-(t ^ 2 * r))) + 2 * t ^ 3 * (rexp (-(t ^ 2 * r)) * (2 * t * r)) = (4 * (t ^ 2) ^ 2 * r - 6 * t ^ 2) * rexp (-(t ^ 2 * r)) -/ ring)
  simp only [softCoulomb, mul_left_comm (lap w _), integral_const_mul]
  --> ⊢ 2 / √π * ∫ (a : Space), lap w a * ∫ (t : ℝ) in 0..m, rexp (-t ^ 2 * ‖a - A‖ ^ 2) = …
  rw [swap_t hw.lap (by fun_prop) hm.le]; simp only [h1]
  --> ⊢ 2 / √π * ∫ (t : ℝ) in 0..m, ∫ (x : Space), w x * ((4 * (t ^ 2) ^ 2 * ‖x - A‖ ^ 2 - 6 * t ^ 2) * rexp (-t ^ 2 * ‖x - A‖ ^ 2)) = …
  rw [← swap_t hw (by fun_prop) hm.le]; simp only [h2, mul_left_comm (w _), integral_const_mul]
  --> ⊢ 2 / √π * (-2 * m ^ 3 * ∫ (a : Space), w a * rexp (-m ^ 2 * ‖a - A‖ ^ 2)) = …
  have := Measure.integral_comp_inv_smul_of_nonneg volume (fun z : Space => w (A + z) * exp (-m ^ 2 * ‖z‖ ^ 2)) hm.le
  --> this : ∫ (x : Space), w (A + m⁻¹ • x) * rexp (-m ^ 2 * ‖m⁻¹ • x‖ ^ 2) = m ^ Module.finrank ℝ Space • ∫ (x : Space), w (A + x) * rexp (-m ^ 2 * ‖x‖ ^ 2)
  have e (z : Space) : exp (-m ^ 2 * ‖m⁻¹ • z‖ ^ 2) = gs 1 0 z := by
    simp [gs, norm_smul, mul_pow, hm.ne']
  simp only [e] at this
  --> this : ∫ (x : Space), w (A + m⁻¹ • x) * gs 1 0 x = …
  rw [this, ← integral_add_left_eq_self _ A]; simp; /-> ⊢ -(2 / √π * (2 * m ^ 3 * ∫ (x : Space), w (A + x) * rexp (-(m ^ 2 * ‖x‖ ^ 2)) ∂volume)) = -4 / √π * (m ^ 3 * ∫ (x : Space), w (A + x) * rexp (-(m ^ 2 * ‖x‖ ^ 2))) -/ ring
lemma fundamental (hw : Test w) (A : Space) : ∫ x, lap w x / ‖A - x‖ = -4 * π * w A := by
  have hc := hw.smooth.continuous
  --> hc : Continuous w
  have hl := hw.lap.smooth.continuous
  --> hl : Continuous (lap w)
  have h1 : Tendsto (fun m => ∫ x, lap w x * softCoulomb m ‖x - A‖) atTop (𝓝 (∫ x, lap w x * (1 / ‖x - A‖))) := by
    refine tendsto_integral_filter_of_dominated_convergence (fun x => ‖lap w x * (1 / ‖x - A‖)‖) (.of_forall fun m => Continuous.aestronglyMeasurable (by fun_prop)) ?_ (Integrable.norm (by fun_prop)) ?_
    --> ⊢ ∀ᶠ (n : ℝ) in atTop, ∀ᵐ (a : Space), ‖lap w a * softCoulomb n ‖a - A‖‖ ≤ ‖lap w a * (1 / ‖a - A‖)‖
    · filter_upwards [eventually_ge_atTop 0] with m hm
      --> m : ℝ;  hm : 0 ≤ m  ⊢ ∀ᵐ (a : Space), ‖lap w a * softCoulomb m ‖a - A‖‖ ≤ ‖lap w a * (1 / ‖a - A‖)‖
      filter_upwards [volume.ae_ne A] with x hx
      --> x : Space;  hx : x ≠ A  ⊢ ‖lap w x * softCoulomb m ‖x - A‖‖ ≤ ‖lap w x * (1 / ‖x - A‖)‖
      simp only [norm_mul]; gcongr
      --> ⊢ ‖softCoulomb m ‖x - A‖‖ ≤ ‖1 / ‖x - A‖‖
      rw [norm_of_nonneg (softCoulomb_nonneg hm _)]
      --> ⊢ softCoulomb m ‖x - A‖ ≤ ‖1 / ‖x - A‖‖
      exact (softCoulomb_le _ (norm_sub_pos_iff.2 hx)).trans (le_abs_self _)
    --> ⊢ ∀ᵐ (a : Space), Tendsto (fun n => lap w a * softCoulomb n ‖a - A‖) atTop (𝓝 (lap w a * (1 / ‖a - A‖)))
    · filter_upwards [volume.ae_ne A] with x hx
      --> x : Space;  hx : x ≠ A
      --> ⊢ Tendsto (fun n => lap w x * softCoulomb n ‖x - A‖) atTop (𝓝 (lap w x * (1 / ‖x - A‖)))
      exact (tendsto_softCoulomb (norm_sub_pos_iff.2 hx)).const_mul _
  obtain ⟨C, hC⟩ := hw.compact.exists_bound_of_continuous hc
  --> C : ℝ;  hC : ∀ (x : Space), ‖w x‖ ≤ C
  have h2 : Continuous fun s : ℝ => ∫ z, w (A + s • z) * gs 1 0 z :=
    continuous_of_dominated (bound := fun z => C * ‖gs 1 0 z‖) (fun m => Continuous.aestronglyMeasurable (by fun_prop))
      (fun s => .of_forall fun z => by rw [norm_mul]; gcongr; exact hC _) ((tgs one_pos).integrable.norm.const_mul _) (.of_forall fun z => by fun_prop)
  have := tendsto_nhds_unique_of_eventuallyEq h1 (((h2.tendsto 0).comp tendsto_inv_atTop_zero).const_mul (-4 / √π))
    ((eventually_gt_atTop 0).mono fun m hm => lap_soft hw A hm)
  --> this : ∫ (x : Space), lap w x * (1 / ‖x - A‖) = -4 / √π * ∫ (z : Space), w (A + 0 • z) * gs 1 0 z
  simp only [mul_one_div, zero_smul, add_zero, integral_const_mul, gs_int one_pos, ms_eq one_pos] at this
  --> this : ∫ (x : Space), lap w x / ‖x - A‖ = -4 / √π * (w A * (π / 1 * (√π / √1)))
  simp only [norm_sub_rev A, this, sqrt_one]; /-> ⊢ -4 / √π * (w A * (π / 1 * (√π / 1))) = -4 * π * w A -/ field_simp
lemma coul (hf : Trial f) (hw : Trial w) : 2 * ip f w ≤ kn w w + co f f / (4 * π) := by
  have H (w : Fn) (hw : Test w) : 2 * ip f w ≤ kn w w + co f f / (4 * π) := by
    have e (x) (c : ℝ) : ∫ y, c * (-(4 * π)⁻¹ * lap w y * (4 * π)) / ‖x - y‖ = 4 * π * (c * w x) := by
      have this (y) : c * (-(4 * π)⁻¹ * lap w y * (4 * π)) / ‖x - y‖ = -c * (lap w y / ‖x - y‖) := by field_simp
      simp only [this, integral_const_mul, fundamental hw]; /-> ⊢ -c * (-4 * π * w x) = 4 * π * (c * w x) -/ ring
    have := coulomb_tangent_le (g := fun y => -(4 * π)⁻¹ * lap w y * (4 * π)) hf.rapid (by fun_prop)
    --> this : (2 * ∫ (x : Space) (y : Space), f x * (-(4 * π)⁻¹ * lap w y * (4 * π)) / ‖x - y‖) - ∫ (x : Space) (y : Space), -(4 * π)⁻¹ * lap w x * (4 * π) * (-(4 * π)⁻¹ * lap w y * (4 * π)) / ‖x - y‖ ≤ ∫ (x : Space) (y : Space), f x * f y / ‖x - y‖
    simp only [e, integral_const_mul] at this
    --> this : 2 * (4 * π * ∫ (a : Space), f a * w a) - 4 * π * ∫ (a : Space), -(4 * π)⁻¹ * lap w a * (4 * π) * w a ≤ …
    have e2 : ∫ x, -(4 * π)⁻¹ * lap w x * (4 * π) * w x = kn w w := by
      have this (x) : -(4 * π)⁻¹ * lap w x * (4 * π) * w x = -(w x * lap w x) := by field_simp
      simp only [this, integral_neg, lap_parts hw hw.smooth, kn_self hw.trial, gradSq, neg_neg, sq]
      --> ⊢ ∑ k, ∫ (x : Space), pd (unit k) w x * pd (unit k) w x = ∫ (x : Space), ∑ x_1, pd (unit x_1) w x * pd (unit x_1) w x
      rw [integral_finsetSum]; intros; /-> i✝ : Fin 3;  a✝ : i✝ ∈ univ  ⊢ Integrable (fun x => pd (unit i✝) w x * pd (unit i✝) w x) volume -/ fun_prop
    rw [e2] at this
    --> this : 2 * (4 * π * ∫ (a : Space), f a * w a) - 4 * π * kn w w ≤ ∫ (x : Space) (y : Space), f x * f y / ‖x - y‖
    rw [← sub_le_iff_le_add', le_div_iff₀ (by positivity)]; unfold co ip; /-> ⊢ ((2 * ∫ (x : Space), f x * w x) - kn w w) * (4 * π) ≤ ∫ (x : Space) (y : Space), f x * f y / ‖x - y‖ -/ linarith
  obtain ⟨F, hF⟩ := hw.exists_approximates
  --> F : ℕ → Space → ℝ;  hF : Approximates F w
  exact le_of_tendsto_of_tendsto' ((hF.value.integral_mul (V := f) (by fun_prop)).const_mul 2)
    (((hF.tendsto_form₁ hF (v := fun _ => 0) (by fun_prop)).const_mul 2).add_const _) fun n => H _ (hF.test n)
end AD
end
end

-- Module Bas
section
noncomputable section
namespace AD
open QM Real Finset Numerics
def ph (f : ℕ) : Fn := cb (Bc f) (fun i => Pc (Bs f + i)) fun i => gs (BA f) (pt (PX (Bs f + i)))
lemma bap (f) : 0 < BA f := exp_pos _
lemma tp (f i) : Trial (gs (BA f) (pt (PX (Bs f + i)))) := tgs (bap f)
@[fun_prop] lemma tph (f) : Trial (ph f) := tcb (tp f)
lemma ss (f g) : ip (ph f) (ph g) = SS f g := by simp only [ph, ip2 (tp f) (tp g), ip_gs (bap f) (bap g), SS, DD, d2, dt]
lemma tt (f g) : kn (ph f) (ph g) = TT f g := by simp only [ph, kn2 (tp f) (tp g), kn_gs (bap f) (bap g), TT, DD, d2, dt]
lemma jj (f g) : co (ph f) (ph g) = JJ f g := by simp only [ph, co2 (tp f) (tp g), co_gs (bap f) (bap g), JJ, DD, d2, dt]
lemma ss_comm (f g) : SS f g = SS g f := by rw [← ss, ip_comm, ss]
lemma tri {c : ℝ} (l) {f g} (h : 0 < c + (BA f + BA g)) : HI (fun x => gs c (pt (CX l)) x * (ph f x * ph g x)) (Tri c l f g) :=
  (HI.cb fun i _ j _ => gs3 (add_pos (bap f) (bap g)) h).cg (fun x => rfl) (by simp only [dt_mul]; /-> ⊢ Tri c l f g = Ms (c + (BA f + BA g)) * dt (Bc f) (fun i => Pc (Bs f + i)) fun i => dt (Bc g) (fun i => Pc (Bs g + i)) fun i_1 => rexp (-BA f * BA g / (c + (BA f + BA g)) * ‖pt (PX (Bs f + i)) - pt (PX (Bs g + i_1))‖ ^ 2 - c * BA f / (c + (BA f + BA g)) * ‖pt (CX l) - pt (PX (Bs f + i))‖ ^ 2 - c * BA g / (c + (BA f + BA g)) * ‖pt (CX l) - pt (PX (Bs g + i_1))‖ ^ 2) -/ simp only [Tri, DD, DC, d2, dt])
lemma tri_comm {c : ℝ} (l) {f g} (h : 0 < c + (BA f + BA g)) : Tri c l g f = Tri c l f g := by
  rw [← (tri l h).2, ← (tri l (by linarith)).2]; /-> ⊢ ∫ (x : Space), (fun x => gs c (pt (CX l)) x * (ph g x * ph f x)) x = ∫ (x : Space), (fun x => gs c (pt (CX l)) x * (ph f x * ph g x)) x -/ exact wp_comm
def ua (a : ℕ) : Fn := fun x => ru a ‖x - nu a‖
def ut : Fn := fun x => ∑ a ∈ range 15, ua a x
@[fun_prop] lemma wua (a) : Weight (ua a) := by unfold ua ru; /-> ⊢ Weight fun x => ∑ k ∈ range 3, RQ a k * (1 / ‖x - nu a‖ - softCoulomb √(RV a k) ‖x - nu a‖) -/ fun_prop
@[fun_prop] lemma wut : Weight ut := by unfold ut; /-> ⊢ Weight fun x => ∑ a ∈ range 15, ua a x -/ fun_prop
lemma ut_gs {p A} (h : 0 < p) : ∫ x, ut x * gs p A x = Ms p * ∑ a ∈ range 15, Up1 a p (‖A - nu a‖ ^ 2) := by
  have := tgs (A := A) h
  --> this : Trial (gs p A)
  simp only [ut, sum_mul]; rw [integral_finsetSum _ fun a _ => by fun_prop, mul_sum]; congr! 1 with a
  --> a : ℕ;  a✝ : a ∈ range 15  ⊢ ∫ (a_1 : Space), ua a a_1 * gs p A a_1 = Ms p * Up1 a p (‖A - nu a‖ ^ 2)
  simp only [ua, ru, Up1, sum_mul]; rw [integral_finsetSum _ fun a _ => by fun_prop, mul_sum]; congr! 1 with k
  --> k : ℕ;  a✝ : k ∈ range 3
  --> ⊢ ∫ (a_1 : Space), RQ a k * (1 / ‖a_1 - nu a‖ - softCoulomb √(RV a k) ‖a_1 - nu a‖) * gs p A a_1 = Ms p * (RQ a k * (Sf p (‖A - nu a‖ ^ 2) - Sf (Red p (RV a k)) (‖A - nu a‖ ^ 2)))
  simp only [mul_assoc, integral_const_mul, sub_mul]
  --> ⊢ RQ a k * ∫ (a_1 : Space), 1 / ‖a_1 - nu a‖ * gs p A a_1 - softCoulomb √(RV a k) ‖a_1 - nu a‖ * gs p A a_1 = …
  rw [integral_sub (by fun_prop) (by fun_prop), gs_cl h, gs_sf h (rvp _ _)]; /-> ⊢ RQ a k * (Ms p * Sf p (‖A - nu a‖ ^ 2) - Ms p * …) = Ms p * (RQ a k * (Sf p (‖A - nu a‖ ^ 2) - Sf (Red p (RV a k)) (‖A - nu a‖ ^ 2))) -/ ring
lemma uu (f g) : wp ut (ph f) (ph g) = UU f g := by
  have this (f g) : UUf f g = wp ut (ph f) (ph g) := by
    have h := add_pos (bap f) (bap g)
    --> h : 0 < BA f + BA g
    simp only [ph, wp2 wut (tp f) (tp g), wp_gs h (ut_gs h), UUf, DD, d2, dt, pc_pt, nu]
  exact (sy UUf f g (this f g) ((this g f).trans wp_comm)).symm
lemma amgm {U P a v f w : ℝ} (h0 : 0 ≤ U) (h : 1 ≤ U * P) (ha : 0 < a) :
    2 * (U * (v * w) - f * w) ≤ a * (U * (v * v) - 2 * (v * f) + P * (f * f)) + U * (w * w) / a := by
  have hU : 0 < U := h0.lt_of_ne (by rintro rfl; /-> h0 : 0 ≤ 0;  h : 1 ≤ 0 * P  ⊢ False -/ norm_num at h)
  have := sub_nonneg.2 h
  --> this : 0 ≤ U * P - 1
  have : 0 ≤ ((a * (U * v - f) - U * w) ^ 2 + (U * P - 1) * (a * f) ^ 2) / (a * U) := by positivity
  rw [← sub_nonneg]; refine this.trans (le_of_eq ?_); field_simp; /-> ⊢ (a * (U * v - f) - U * w) ^ 2 + a ^ 2 * f ^ 2 * (U * P - 1) = U * (a ^ 2 * (v * (U * v - f * 2) + f ^ 2 * P) + U * w ^ 2 - a * (U * v - f) * w * 2) -/ ring
lemma resid {U P v f w : Fn} {a p : ℝ} (t : ℝ) (hU : Weight U) (hv : Trial v) (hf : Trial f) (hw : Trial w) (ha : 0 < a)
    (h : ∀ᵐ x, 0 ≤ U x ∧ 1 ≤ U x * P x) (hp : HI (fun x => P x * (f x * f x)) p) :
    2 * t * (wp U v w - ip f w) ≤ a * t ^ 2 * (wp U v v - 2 * ip v f + p) + wp U w w / a := by
  have := integral_mono_ae (f := fun x => 2 * t * (U x * (v x * w x) - f x * w x) - a * t ^ 2 * (U x * (v x * v x) - 2 * (v x * f x)) - U x * (w x * w x) / a)
    (by fun_prop) (hp.1.const_mul (a * t ^ 2)) (h.mono fun x h => by have := amgm (v := t * v x) (f := t * f x) (w := w x) h.1 h.2 ha; dsimp only; /-> x : Space;  h : 0 ≤ U x ∧ 1 ≤ U x * P x;  this : 2 * (U x * (t * v x * w x) - t * f x * w x) ≤ a * (U x * (t * v x * (t * v x)) - 2 * (t * v x * (t * f x)) + P x * (t * f x * (t * f x))) + U x * (w x * w x) / a  ⊢ 2 * t * (U x * (v x * w x) - f x * w x) - a * t ^ 2 * (U x * (v x * v x) - 2 * (v x * f x)) - U x * (w x * w x) / a ≤ a * t ^ 2 * (P x * (f x * f x)) -/ linarith)
  --> this : ∫ (x : Space), 2 * t * (U x * (v x * w x) - f x * w x) - a * t ^ 2 * (U x * (v x * v x) - 2 * (v x * f x)) - U x * (w x * w x) / a ≤ ∫ (x : Space), a * t ^ 2 * (P x * (f x * f x))
  simp (disch := fun_prop) only [integral_sub, integral_const_mul, integral_div, hp.2] at this
  --> this : 2 * t * ((∫ (a : Space), U a * (v a * w a)) - ∫ (a : Space), f a * w a) - a * t ^ 2 * ((∫ (a : Space), U a * (v a * v a)) - 2 * ∫ (a : Space), v a * f a) - (∫ (a : Space), U a * (w a * w a)) / a ≤ a * t ^ 2 * p
  unfold wp ip; /-> ⊢ 2 * t * ((∫ (x : Space), U x * (v x * w x)) - ∫ (x : Space), f x * w x) ≤ a * t ^ 2 * (((∫ (x : Space), U x * (v x * v x)) - 2 * ∫ (x : Space), v x * f x) + p) + (∫ (x : Space), U x * (w x * w x)) / a -/ linarith
end AD
end
end

-- Module Res
def Res.Facts : Prop :=
  (Numerics.psd (Numerics.«BN») fun «a» «b» : ℕ => ((Nat.cast (if («a» = «b») then (1 : ℕ) else (0 : ℕ)) : ℝ) - (∑ «i» ∈ Finset.range (Numerics.«BN»), (Numerics.«Mz» (Numerics.«ZZ» «a» «i») (Numerics.«ZT» «b» «i»))))) ∧
  (Numerics.psd (Numerics.«BN») fun «a» «b» : ℕ => … (the rest restates the numerics in Lean)
section
noncomputable section
namespace AD
open QM Real Finset Numerics
lemma proj (n) : ∀ u : Fn, Trial u → ∃ c w, Trial w ∧ (u = fun x => cb n c ph x + w x) ∧ ∀ i < n, kn (ph i) w = 0 := by
  induction n with
  --> ⊢ ∀ (u : Space → ℝ), Trial u → ∃ c w, Trial w ∧ (u = fun x => cb 0 c ph x + w x) ∧ ∀ i < 0, kn (ph i) w = 0
  | zero => exact fun u h => ⟨0, u, h, by simp [cb], by simp⟩
  | succ n ih =>
    --> ih : ∀ (u : Space → ℝ), Trial u → ∃ c w, Trial w ∧ (u = fun x => cb n c ph x + w x) ∧ ∀ i < n, kn (ph i) w = 0
    --> ⊢ ∀ (u : Space → ℝ), Trial u → ∃ c w, Trial w ∧ (u = fun x => cb (n + 1) c ph x + w x) ∧ ∀ i < n + 1, kn (ph i) w = 0
    intro u hu
    --> u : Space → ℝ;  hu : Trial u
    obtain ⟨c, w, hw, e, o⟩ := ih u hu
    --> c : Sq;  w : Space → ℝ;  hw : Trial w;  e : u = fun x => cb n c ph x + w x
    --> o : ∀ i < n, kn (ph i) w = 0
    obtain ⟨d, v, hv, e', o'⟩ := ih _ (tph n)
    --> d : Sq;  v : Space → ℝ;  hv : Trial v;  e' : ph n = fun x => cb n d ph x + v x
    --> o' : ∀ i < n, kn (ph i) v = 0
    obtain ⟨t, ht⟩ : ∃ t, kn w v + t * kn v v = 0 := by
      by_cases z : kn v v = 0
      --> z : kn v v = 0
      · refine ⟨0, ?_⟩
        --> ⊢ kn w v + 0 * kn v v = 0
        have := discrim_le_zero (a := kn v v) (b := 2 * kn w v) (c := kn w w) fun t => by
          --> t : ℝ  ⊢ 0 ≤ kn v v * (t * t) + 2 * kn w v * t + kn w w
          have := kn_nn (f := fun x => w x + t * v x) (by fun_prop); rw [kn_sq hw hv] at this; /-> this : 0 ≤ kn w w + 2 * t * kn w v + t ^ 2 * kn v v -/ linarith
        --> this : discrim (kn v v) (2 * kn w v) (kn w w) ≤ 0
        simpa [discrim, z] using this
      --> z : ¬kn v v = 0
      · exact ⟨-kn w v / kn v v, by field_simp; /-> ⊢ kn w v * (1 + -1) = 0 -/ ring⟩
    have tw : Trial fun x => w x + t * v x := by fun_prop
    have o2 (i) (hi : i < n) : kn (ph i) (fun x => w x + t * v x) = 0 := by
      rw [kn_comm, add_kn hw hv (tph i), kn_comm, o i hi, kn_comm, o' i hi]; /-> ⊢ 0 + t * 0 = 0 -/ ring
    refine ⟨fun i => if i = n then -t else c i + t * d i, _, tw, ?_, fun i hi => ?_⟩
    --> ⊢ u = fun x => cb (n + 1) (fun i => if i = n then -t else c i + t * d i) ph x + (w x + t * v x)
    · ext x; rw [cb, sum_range_succ, if_pos rfl, sum_congr rfl fun i hi => by rw [if_neg (mem_range.1 hi).ne], e, e']
      --> x : Space
      --> ⊢ (fun x => cb n c ph x + w x) x = ∑ i ∈ range n, (c i + t * d i) * ph i x + -t * (fun x => cb n d ph x + v x) x + (w x + t * v x)
      simp only [cb, add_mul, sum_add_distrib, mul_assoc, ← mul_sum]; /-> ⊢ ∑ i ∈ range n, c i * ph i x + w x = ∑ i ∈ range n, c i * ph i x + t * ∑ i ∈ range n, d i * ph i x + -t * (∑ i ∈ range n, d i * ph i x + v x) + (w x + t * v x) -/ ring
    --> i : ℕ;  hi : i < n + 1  ⊢ (kn (ph i) fun x => w x + t * v x) = 0
    · rcases Nat.lt_succ_iff_lt_or_eq.1 hi with h | rfl; /-> h : i < n -/ exact o2 i h
      --> ih : ∀ (u : Space → ℝ), Trial u → ∃ c w, Trial w ∧ (u = fun x => cb i c ph x + w x) ∧ ∀ i_1 < i, kn (ph i_1) w = 0
      --> e : u = fun x => cb i c ph x + w x;  o : ∀ i_1 < i, kn (ph i_1) w = 0
      --> e' : ph i = fun x => cb i d ph x + v x;  o' : ∀ i_1 < i, kn (ph i_1) v = 0
      --> o2 : ∀ i_1 < i, (kn (ph i_1) fun x => w x + t * v x) = 0;  hi : i < i + 1
      have := add_kn (a := 1) (tcb (n := i) (v := d) tph) hv tw
      --> this : (kn (fun x => cb i d ph x + 1 * v x) fun x => w x + t * v x) = (kn (cb i d ph) fun x => w x + t * v x) + 1 * kn v fun x => w x + t * v x
      simp only [one_mul] at this
      --> this : (kn (fun x => cb i d ph x + v x) fun x => w x + t * v x) = … + kn v fun x => w x + t * v x
      rw [e', this, cb_kn tw tph, dt_congr o2, kn_comm, add_kn hw hv hv, ht]; /-> ⊢ (dt i d fun i => 0) + 0 = 0 -/ simp [dt]
variable {w : Fn}
lemma orth (hw : Trial w) (o : ∀ i < BN, kn (ph i) w = 0) (c) : kn (fun x => cb BN c ph x + w x) (fun x => cb BN c ph x + w x) = bl BN TT c c + kn w w := by
  have := kn_sq (a := 1) (tcb (n := BN) (v := c) tph) hw
  --> this : (kn (fun x => cb BN c ph x + 1 * w x) fun x => cb BN c ph x + 1 * w x) = kn (cb BN c ph) (cb BN c ph) + 2 * 1 * kn (cb BN c ph) w + 1 ^ 2 * kn w w
  rw [cb_kn hw tph, dt_congr o, kn2 tph tph] at this
  --> this : … = ((dt BN c fun i => dt BN c fun j => kn (ph i) (ph j)) + 2 * 1 * dt BN c fun i => 0) + 1 ^ 2 * kn w w
  simpa [tt, bl, dt] using this
lemma dual (H : Res.Facts) (hw : Trial w) (o : ∀ i < BN, kn (ph i) w = 0) {F : ℕ → Fn} (hF : ∀ i, Trial (F i)) (n) {G Z : Mx}
    (hZ : ∀ a k, Z a k = dt BN (ZZ k) fun j => ip (F a) (ph j)) (hG : ∀ a b, G a b = co (F a) (F b) / (4 * π) - ∑ k ∈ range BN, Z a k * Z b k) :
    Du n (fun a b => if b ≤ a then (if b ≤ a then G a b else 0) else (if a ≤ b then G b a else 0)) (fun i => ip (F i) w) (kn w w) := fun y => by
  --> ⊢ (2 * dt n y fun i => ip (F i) w) - bl n (fun a b => if b ≤ a then if b ≤ a then G a b else 0 else if a ≤ b then G b a else 0) y y ≤ kn w w
  have tf : Trial (cb n y F) := tcb hF
  have D : Du BN TT (fun j => ip (cb n y F) (ph j)) (kn w w + co (cb n y F) (cb n y F) / (4 * π) - 2 * ip (cb n y F) w) := fun c => by
    --> c : Sq
    --> ⊢ (2 * dt BN c fun j => ip (cb n y F) (ph j)) - bl BN TT c c ≤ kn w w + co (cb n y F) (cb n y F) / (4 * π) - 2 * ip (cb n y F) w
    have ts : Trial (cb BN c ph) := tcb tph
    have := coul tf (w := fun x => cb BN c ph x + w x) (by fun_prop)
    --> this : (2 * ip (cb n y F) fun x => cb BN c ph x + w x) ≤ (kn (fun x => cb BN c ph x + w x) fun x => cb BN c ph x + w x) + co (cb n y F) (cb n y F) / (4 * π)
    rw [orth hw o, ip_add ts hw tf, ip_cb tf tph] at this; /-> this : 2 * ((dt BN c fun i => ip (cb n y F) (ph i)) + ip (cb n y F) w) ≤ bl BN TT c c + kn w w + co (cb n y F) (cb n y F) / (4 * π) -/ linarith
  have := D.fac (L := ZZ) (by simpa [ZT, mz, bl, dt] using H.1)
  --> this : ∑ i ∈ range BN, (dt BN (ZZ i) fun j => ip (cb n y F) (ph j)) ^ 2 ≤ kn w w + co (cb n y F) (cb n y F) / (4 * π) - 2 * ip (cb n y F) w
  have e (k) : dt BN (ZZ k) (fun j => ip (cb n y F) (ph j)) = dt n y (Z · k) := by simp only [cb_ip (tph _) hF, hZ]; /-> ⊢ (dt BN (ZZ k) fun j => dt n y fun i => ip (F i) (ph j)) = dt n y fun x => dt BN (ZZ k) fun j => ip (F x) (ph j) -/ exact dt_swap
  simp only [e, co2 hF hF, cb_ip hw hF, sq] at this
  --> this : (∑ x ∈ range BN, (dt n y fun x_1 => Z x_1 x) * dt n y fun x_1 => Z x_1 x) ≤ kn w w + (dt n y fun i => dt n y fun j => co (F i) (F j)) / (4 * π) - 2 * dt n y fun i => ip (F i) w
  have s (a b) := sy G a b (hG a b) (by rw [hG, co_comm (hF b) (hF a)]; /-> a b : ℕ  ⊢ co (F a) (F b) / (4 * π) - ∑ k ∈ range BN, Z b k * Z a k = co (F a) (F b) / (4 * π) - ∑ k ∈ range BN, Z a k * Z b k -/ simp only [mul_comm (Z b _)])
  --> s : ∀ (a b : ℕ), (if b ≤ a then if b ≤ a then G a b else 0 else if a ≤ b then G b a else 0) = co (F a) (F b) / (4 * π) - ∑ k ∈ range BN, Z a k * Z b k
  simp only [s, bl, dt_sub, dt_div, dt_sum, dt_mul, dt_mulr]; /-> ⊢ (2 * dt n y fun i => ip (F i) w) - ((dt n y fun i => dt n y fun i_1 => co (F i) (F i_1)) / (4 * π) - ∑ x ∈ range BN, (dt n y fun i => Z i x) * dt n y fun i => Z i x) ≤ kn w w -/ linarith
lemma l1 (H : Res.Facts) (hw : Trial w) (o : ∀ i < BN, kn (ph i) w = 0) : ∑ k ∈ range BN, dt BN (L1 k) (fun i => ip (ph i) w) ^ 2 ≤ kn w w :=
  Du.fac (G := GB) (dual H hw o tph BN (G := GBf) (Z := ZS) (fun a k => by simp only [ZS, mz, ss, dt]) fun a b => by rw [jj]; rfl) (by simpa [LG, mz, bl, dt] using H.2.1)
lemma l2 (H : Res.Facts) (hw : Trial w) : ∑ k ∈ range BN, dt BN (L2 k) (fun i => ip (ph i) w) ^ 2 ≤ ip w w := by
  refine Du.fac (G := SS) (fun c => ?_) (by simpa [LS, mz, bl, dt] using H.2.2.1)
  --> c : Sq  ⊢ (2 * dt BN c fun i => ip (ph i) w) - bl BN SS c c ≤ ip w w
  have ts : Trial (cb BN c ph) := tcb tph
  rw [← cb_ip hw tph, show bl BN SS c c = ip (cb BN c ph) (cb BN c ph) by simp only [ip2 tph tph, ss, bl]]
  --> ⊢ 2 * ip (cb BN c ph) w - ip (cb BN c ph) (cb BN c ph) ≤ ip w w
  generalize cb BN c ph = s at *
  --> s : Space → ℝ;  ts : Trial s  ⊢ 2 * ip s w - ip s s ≤ ip w w
  unfold ip; rw [← integral_const_mul, ← integral_sub (by fun_prop) (by fun_prop)]
  --> ⊢ ∫ (a : Space), 2 * (s a * w a) - s a * s a ≤ ∫ (x : Space), w x * w x
  exact integral_mono (by fun_prop) (by fun_prop) fun x => by dsimp only; /-> x : Space  ⊢ 2 * (s x * w x) - s x * s x ≤ w x * w x -/ linarith [sq_nonneg (s x - w x)]
lemma poin {a A} (ha : 0 < a) (hw : Trial w) : wp (gs a A) w w ≤ ip (gs a A) w ^ 2 / Ms a + (∫ x, gs a A x * gradSq w x) / (2 * a) := by
  have h := gaussian_poincare ha A 1 hw
  --> h : (2 * a * ↑1 * ∫ (x : Space), rexp (-a * ‖x - A‖ ^ 2) * w x ^ 2) - ∑ m ∈ shellsBelow 1, 2 * a * (↑1 - ↑(m 0) - ↑(m 1) - ↑(m 2)) * (∫ (x : Space), oscillatorState (fun x => a) A m x * rexp (-(a / 2) * ‖x - A‖ ^ 2) * w x) ^ 2 ≤ ∫ (x : Space), rexp (-a * ‖x - A‖ ^ 2) * gradSq w x
  have e (x) : oscillatorState (fun _ => a) A ![0,0,0] x * exp (-(a / 2) * ‖x - A‖ ^ 2) * w x = √(√(a / π)) ^ 3 * (gs a A x * w x) := by
    rw [oscillatorState_eq, show gs a A x = exp (-(a / 2) * ‖x - A‖ ^ 2) * exp (-(a / 2) * ‖x - A‖ ^ 2) by rw [gs, ← exp_add]; congr 1; /-> ⊢ -a * ‖x - A‖ ^ 2 = -(a / 2) * ‖x - A‖ ^ 2 + -(a / 2) * ‖x - A‖ ^ 2 -/ ring]
    --> ⊢ (∑ j ∈ Fintype.piFinset fun k => range (![0, 0, 0] k + 1), (∏ k, qm_oscillator a (![0, 0, 0] k) (j k)) * ((∏ k, (x.ofLp k - A.ofLp k) ^ j k) * rexp (-(a / 2) * ‖x - A‖ ^ 2))) * rexp (-(a / 2) * ‖x - A‖ ^ 2) * w x = √√(a / π) ^ 3 * (rexp (-(a / 2) * ‖x - A‖ ^ 2) * rexp (-(a / 2) * ‖x - A‖ ^ 2) * w x)
    rw [show (Fintype.piFinset fun k : Fin 3 => range (![0,0,0] k + 1)) = {![0,0,0]} by decide]
    --> ⊢ (∑ j ∈ {![0, 0, 0]}, …) * rexp (-(a / 2) * ‖x - A‖ ^ 2) * w x = …
    have q : qm_oscillator a 0 0 = √√(a / π) := by simp [qm_oscillator]
    simp [Fin.prod_univ_three, q, -sqrt_div, -sqrt_div', -mul_eq_mul_right_iff, -mul_self_sqrt]; generalize √√(a / π) = z; /-> z : ℝ  ⊢ z * z * z * rexp (-(a / 2 * ‖x - A‖ ^ 2)) * rexp (-(a / 2 * ‖x - A‖ ^ 2)) * w x = z ^ 3 * (rexp (-(a / 2 * ‖x - A‖ ^ 2)) * rexp (-(a / 2 * ‖x - A‖ ^ 2)) * w x) -/ ring
  --> e : ∀ (x : Space), oscillatorState (fun x => a) A ![0, 0, 0] x * rexp (-(a / 2) * ‖x - A‖ ^ 2) * w x = √√(a / π) ^ 3 * (gs a A x * w x)
  have m : (√(√(a / π)) ^ 3) ^ 2 = (Ms a)⁻¹ := by rw [pow_right_comm, sq_sqrt (sqrt_nonneg _), Ms, ← inv_pow, ← sqrt_inv, inv_div]
  simp only [sum_shellsBelow, Nat.sub_zero, sum_range_one, e, integral_const_mul, mul_pow, m] at h
  --> h : … - 2 * a * (↑1 - ↑(![0, 0, 0] 0) - ↑(![0, 0, 0] 1) - ↑(![0, 0, 0] 2)) * ((Ms a)⁻¹ * (∫ (a_1 : Space), gs a A a_1 * w a_1) ^ 2) ≤ …
  rw [← sub_le_iff_le_add', le_div_iff₀ (by positivity)]
  --> ⊢ (wp (gs a A) w w - ip (gs a A) w ^ 2 / Ms a) * (2 * a) ≤ ∫ (x : Space), gs a A x * gradSq w x
  refine le_trans (le_of_eq ?_) h
  --> ⊢ … = (2 * a * ↑1 * ∫ (x : Space), rexp (-a * ‖x - A‖ ^ 2) * w x ^ 2) - 2 * a * (↑1 - ↑(![0, 0, 0] 0) - ↑(![0, 0, 0] 1) - ↑(![0, 0, 0] 2)) * ((Ms a)⁻¹ * (∫ (a_1 : Space), gs a A a_1 * w a_1) ^ 2)
  simp [wp, ip, gs, sq]; /-> ⊢ ((∫ (x : Space), rexp (-(a * (‖x - A‖ * ‖x - A‖))) * (w x * w x)) - ((∫ (x : Space), rexp (-(a * (‖x - A‖ * ‖x - A‖))) * w x) * ∫ (x : Space), rexp (-(a * (‖x - A‖ * ‖x - A‖))) * w x) / Ms a) * (2 * a) = (2 * a * ∫ (x : Space), rexp (-(a * (‖x - A‖ * ‖x - A‖))) * (w x * w x)) - 2 * a * ((Ms a)⁻¹ * ((∫ (x : Space), rexp (-(a * (‖x - A‖ * ‖x - A‖))) * w x) * ∫ (x : Space), rexp (-(a * (‖x - A‖ * ‖x - A‖))) * w x)) -/ ring
lemma hardy' (hw : Trial w) (R : Space) : wp (fun x => 1 / ‖x - R‖ ^ 2) w w ≤ 4 * kn w w := by
  obtain ⟨F, hF⟩ := hw.exists_approximates
  --> F : ℕ → Space → ℝ;  hF : Approximates F w
  refine le_of_tendsto_of_tendsto' ((hF.value.mul hF.value).integral_mul (by fun_prop)) (((hF.tendsto_form₁ hF (v := fun _ => 0) (by fun_prop)).const_mul 2).const_mul 4) fun n => ?_
  --> n : ℕ  ⊢ ∫ (x : Space), 1 / ‖x - R‖ ^ 2 * (F n x * F n x) ≤ 4 * (2 * form₁ (fun x => 0) (F n) (F n))
  rw [← kn, kn_self (hF.test n).trial]; /-> ⊢ ∫ (x : Space), 1 / ‖x - R‖ ^ 2 * (F n x * F n x) ≤ 4 * ∫ (x : Space), gradSq (F n) x -/ simpa only [sq] using hardy (hF.test n) R
lemma vint (O : Oct.Facts) {l} (hl : l < 2) {f : Fn} (hf : Integrable f) (h0 : ∀ x, 0 ≤ f x) : ∑ j ∈ range CN, VC l j * ∫ x, cg j x * f x ≤ VB l * ∫ x, f x := by
  have b := int_dt (n := CN) (v := VC l) (F := fun j x => cg j x * f x) fun j _ => hf.bdd_mul (c := 1) cgs.aestronglyMeasurable (.of_forall fun x => (abs_of_pos (gs_pos _)).trans_le (gs_le (cap _) _))
  --> b : Integrable (fun x => dt CN (VC l) fun x_1 => cg x_1 x * f x) volume ∧ (∫ (x : Space), dt CN (VC l) fun x_1 => cg x_1 x * f x) = dt CN (VC l) fun i => ∫ (x : Space), cg i x * f x
  refine b.2.symm.trans_le ?_
  --> ⊢ (∫ (x : Space), dt CN (VC l) fun x_1 => cg x_1 x * f x) ≤ VB l * ∫ (x : Space), f x
  rw [← integral_const_mul]; refine integral_mono b.1 (hf.const_mul _) fun x => ?_
  --> x : Space  ⊢ (dt CN (VC l) fun x_1 => cg x_1 x * f x) ≤ VB l * f x
  simp only [dt_mulr]; refine mul_le_mul_of_nonneg_right ?_ (h0 x)
  --> ⊢ (dt CN (VC l) fun i => cg i x) ≤ VB l
  simpa only [vs, VN, VA, VX, pt, if_neg hl.ne, cg, dt] using vall O (l := l) (by omega) x
lemma wp_ut {f g : Fn} (hf : Trial f) (hg : Trial g) : wp ut f g = ∑ a ∈ range 15, wp (ua a) f g := by
  simp only [wp, ut, sum_mul]; /-> ⊢ ∫ (x : Space), ∑ i ∈ range 15, ua i x * (f x * g x) = ∑ a ∈ range 15, ∫ (x : Space), ua a x * (f x * g x) -/ exact integral_finsetSum _ fun a _ => by have := wua a; /-> a : ℕ;  x✝ : a ∈ range 15;  this : Weight (ua a)  ⊢ Integrable (fun x => ua a x * (f x * g x)) volume -/ fun_prop
lemma alp : 0 < Al := exp_pos _
lemma cover (R : Rad.Facts) (O : Oct.Facts) (H : Res.Facts) (hw : Trial w) (o : ∀ i < BN, kn (ph i) w = 0) :
    (1 + 1 / Al) * wp ut w w + ∑ l ∈ range WN, (∑ s ∈ range 2, 1 / exp (Wal l s) / 2) * wp (cg (270 + l)) w w ≤ (1 / 2 - Tw) * kn w w + Dw * ip w w := by
  obtain ⟨t0, ci, p⟩ := H.2.2.2.1
  --> t0 : 0 < Th;  ci : ∀ i < CM, CI i < CN
  --> p : psd CM fun a b => (if a = b then Th * Ms (CA (CI a)) / rexp (Cc a) else 0) - GC a b
  have h1 := Du.sq (G := GC) (dual H hw o (fun i => tcg (CI i)) CM (G := GCf) (Z := ZC) (fun a k => by
    --> a k : ℕ  ⊢ ZC a k = dt BN (ZZ k) fun j => ip (cg (CI a)) (ph j)
    simp only [ph, ip_cb (tcg (CI a)) (tp _)]; simp only [ZC, mz, CS, DC, d2, dt, cg, ip_gs (cap _) (bap _)]) fun a b => by rw [cg, cg, co_gs (cap _) (cap _), ← d2]; rfl) p
  --> h1 : ∑ i ∈ range CM, ip (cg (CI i)) w ^ 2 / (Th * Ms (CA (CI i)) / rexp (Cc i)) ≤ kn w w
  have h2 := vint O (l := 1) (by omega) (f := gradSq w) (by fun_prop) gradSq_nn
  --> h2 : ∑ j ∈ range CN, VC 1 j * ∫ (x : Space), cg j x * gradSq w x ≤ VB 1 * ∫ (x : Space), gradSq w x
  have h3 : ∑ j ∈ range CN, VC 0 j * wp (cg j) w w ≤ VB 0 * ip w w := vint O (by omega) (by fun_prop) fun x => mul_self_nonneg (w x)
  rw [← kn_self hw] at h2
  --> h2 : ∑ j ∈ range CN, VC 1 j * ∫ (x : Space), cg j x * gradSq w x ≤ VB 1 * kn w w
  have h4 : ∑ j ∈ range CN, CC j * wp (cg j) w w ≤ Th * kn w w + VB 1 * kn w w := by
    refine le_trans ?_ (add_le_add (mul_le_mul_of_nonneg_left h1 t0.le) h2)
    --> ⊢ … ≤ Th * ∑ i ∈ range CM, ip (cg (CI i)) w ^ 2 / (Th * Ms (CA (CI i)) / rexp (Cc i)) + ∑ j ∈ range CN, VC 1 j * ∫ (x : Space), cg j x * gradSq w x
    have z (F : Sq) : ∑ j ∈ range CN, CC j * F j = ∑ i ∈ range CM, exp (Cc i) * F (CI i) := dt_comm.trans (dt_scat ci)
    have v (j) (t : ℝ) : VC 1 j * t = CC j * (t / (2 * CA j)) := by rw [VC, if_neg (by omega), if_pos rfl]; /-> ⊢ CC j / (2 * CA j) * t = CC j * (t / (2 * CA j)) -/ ring
    simp only [v, z]
    --> ⊢ ∑ i ∈ range CM, rexp (Cc i) * wp (cg (CI i)) w w ≤ … + ∑ i ∈ range CM, rexp (Cc i) * ((∫ (x : Space), cg (CI i) x * gradSq w x) / (2 * CA (CI i)))
    rw [mul_sum, ← sum_add_distrib]; refine sum_le_sum fun j _ => (mul_le_mul_of_nonneg_left (poin (cap (CI j)) hw) (exp_pos _).le).trans (le_of_eq ?_)
    --> j : ℕ;  x✝ : j ∈ range CM
    --> ⊢ rexp (Cc j) * (ip (gs (CA (CI j)) (pt (CX (CI j)))) w ^ 2 / Ms (CA (CI j)) + (∫ (x : Space), gs (CA (CI j)) (pt (CX (CI j))) x * gradSq w x) / (2 * CA (CI j))) = Th * (ip (cg (CI j)) w ^ 2 / (Th * Ms (CA (CI j)) / rexp (Cc j))) + rexp (Cc j) * ((∫ (x : Space), cg (CI j) x * gradSq w x) / (2 * CA (CI j)))
    rw [← cg]; /-> ⊢ rexp (Cc j) * (ip (cg (CI j)) w ^ 2 / Ms (CA (CI j)) + … / (2 * CA (CI j))) = Th * (ip (cg (CI j)) w ^ 2 / (Th * Ms (CA (CI j)) / rexp (Cc j))) + rexp (Cc j) * ((∫ (x : Space), cg (CI j) x * gradSq w x) / (2 * CA (CI j))) -/ field_simp
  have h5 : wp ut w w ≤ ∑ j ∈ range (15 * 18), |UCd j| * wp (cg j) w w + ∑ g ∈ range 15, |Hh| * (4 * kn w w) + (∑ g ∈ range 15, |Ud g|) * ip w w := by
    rw [wp_ut hw hw, sum_mul_range, sum_mul, ← sum_add_distrib, ← sum_add_distrib]; refine sum_le_sum fun g hg => ?_
    --> g : ℕ;  hg : g ∈ range 15
    --> ⊢ wp (ua g) w w ≤ ∑ j ∈ range 18, |UCd (g * 18 + j)| * wp (cg (g * 18 + j)) w w + |Hh| * (4 * kn w w) + |Ud g| * ip w w
    rw [mem_range] at hg
    --> hg : g < 15
    grw [← hardy' hw (nu g)]
    --> ⊢ wp (ua g) w w ≤ … + |Hh| * wp (fun x => 1 / ‖x - nu g‖ ^ 2) w w + |Ud g| * ip w w
    have b := int_dt (n := 18) (v := fun k => |UCd (g * 18 + k)|) (F := fun k x => cg (g * 18 + k) x * (w x * w x)) fun k _ => by have := tcg (g * 18 + k); /-> k : ℕ;  x✝ : k < 18;  this : Trial (cg (g * 18 + k))  ⊢ Integrable (fun x => cg (g * 18 + k) x * (w x * w x)) volume -/ fun_prop
    --> b : Integrable (fun x => dt 18 (fun k => |UCd (g * 18 + k)|) fun x_1 => cg (g * 18 + x_1) x * (w x * w x)) volume ∧ (∫ (x : Space), dt 18 (fun k => |UCd (g * 18 + k)|) fun x_1 => cg (g * 18 + x_1) x * (w x * w x)) = dt 18 (fun k => |UCd (g * 18 + k)|) fun i => ∫ (x : Space), cg (g * 18 + i) x * (w x * w x)
    have i1 : Integrable fun x => |Hh| * (1 / ‖x - nu g‖ ^ 2 * (w x * w x)) := by fun_prop
    have i2 : Integrable fun x => |Ud g| * (w x * w x) := by fun_prop
    unfold wp ip; rw [dt_def, ← b.2, ← integral_const_mul, ← integral_const_mul, ← integral_add b.1 i1, ← integral_add (by exact b.1.add i1) i2]
    --> ⊢ ∫ (x : Space), ua g x * (w x * w x) ≤ ∫ (a : Space), (dt 18 (fun k => |UCd (g * 18 + k)|) fun x => cg (g * 18 + x) a * (w a * w a)) + |Hh| * (1 / ‖a - nu g‖ ^ 2 * (w a * w a)) + |Ud g| * (w a * w a)
    refine integral_mono_ae (by have := wua g; fun_prop) ((b.1.add i1).add i2) ((volume.ae_ne (nu g)).mono fun x hx => ?_)
    --> x : Space;  hx : x ≠ nu g  ⊢ (fun x => ua g x * (w x * w x)) x ≤ (fun a => …) x
    refine (mul_le_mul_of_nonneg_right (ru_up R hg (norm_sub_pos_iff.2 hx)) (mul_self_nonneg (w x))).trans (le_of_eq ?_)
    --> ⊢ (∑ k ∈ range 18, |UCd (g * 18 + k)| * rexp (-CA (g * 18 + k) * ‖x - nu g‖ ^ 2) + |Hh| / ‖x - nu g‖ ^ 2 + |Ud g|) * (w x * w x) = …
    simp only [dt_mulr]; rw [dt_congr (z := fun k => exp (-CA (g * 18 + k) * ‖x - nu g‖ ^ 2)) fun k hk => by rw [cg, cx_nu hg hk, gs], dt]; /-> ⊢ … = (∑ i ∈ range 18, |UCd (g * 18 + i)| * rexp (-CA (g * 18 + i) * ‖x - nu g‖ ^ 2)) * (w x * w x) + |Hh| * (1 / ‖x - nu g‖ ^ 2 * (w x * w x)) + |Ud g| * (w x * w x) -/ ring
  simp only [VC, show (0:ℕ) ≠ 2 by omega, zero_ne_one, if_false, sub_mul, sum_sub_distrib] at h3
  --> h3 : ∑ x ∈ range CN, (if x < 270 then (1 + 1 / Al) * |UCd x| else if x < 270 + WN then ∑ s ∈ range 2, 1 / rexp (Wal (x - 270) s) / 2 else 0) * wp (cg x) w w - ∑ x ∈ range CN, CC x * wp (cg x) w w ≤ VB 0 * ip w w
  have z (F G T : Sq) (a b n) (h : a + b ≤ n) : ∑ j ∈ range n, (if j < a then F j else if j < a + b then G j else 0) * T j = ∑ j ∈ range a, F j * T j + ∑ j ∈ range b, G (a + j) * T (a + j) := by
    obtain ⟨m, rfl⟩ := Nat.exists_eq_add_of_le h
    --> m : ℕ;  h : a + b ≤ a + b + m  ⊢ ∑ j ∈ range (a + b + m), … = …
    rw [sum_range_add, sum_range_add, sum_eq_zero (s := range m) fun i _ => by rw [if_neg (by omega), if_neg (by omega), zero_mul], add_zero]
    --> ⊢ ∑ x ∈ range a, (if x < a then F x else if x < a + b then G x else 0) * T x + ∑ x ∈ range b, (if a + x < a then F (a + x) else if a + x < a + b then G (a + x) else 0) * T (a + x) = …
    congr 1 <;> exact sum_congr rfl fun i hi => by simp [mem_range.1 hi]
  rw [z _ _ _ _ _ _ O.2.2.1.2] at h3
  --> h3 : ∑ j ∈ range 270, (1 + 1 / Al) * |UCd j| * wp (cg j) w w + ∑ j ∈ range WN, (∑ s ∈ range 2, 1 / rexp (Wal (270 + j - 270) s) / 2) * wp (cg (270 + j)) w w - … ≤ VB 0 * ip w w
  simp only [Nat.add_sub_cancel_left, mul_assoc (1 + 1 / Al), ← mul_sum] at h3
  --> h3 : (1 + 1 / Al) * ∑ i ∈ range 270, |UCd i| * wp (cg i) w w + ∑ x ∈ range WN, (∑ x_1 ∈ range 2, 1 / rexp (Wal x x_1) / 2) * wp (cg (270 + x)) w w - … ≤ VB 0 * ip w w
  rw [sum_const, card_range, nsmul_eq_mul] at h5; push_cast at h5
  --> h5 : wp ut w w ≤ ∑ j ∈ range 270, |UCd j| * wp (cg j) w w + 15 * (|Hh| * (4 * kn w w)) + (∑ g ∈ range 15, |Ud g|) * ip w w
  have := alp
  --> this : 0 < Al
  rw [Tw, Dw]; /-> ⊢ … ≤ (1 / 2 - (1 / 2 - Th - VB 1 - (1 + 1 / Al) * 60 * |Hh|)) * kn w w + (VB 0 + (1 + 1 / Al) * ∑ g ∈ range 15, |Ud g|) * ip w w -/ linear_combination h3 + h4 + (1 + 1 / Al) * h5
lemma cross (R : Rad.Facts) (H : Res.Facts) (hw : Trial w) (c : Sq) :
    2 * (wp ut (cb BN c ph) w - bl BN FD (fun i => ip (ph i) w) c) ≤ Al * (wp ut (cb BN c ph) (cb BN c ph) - 2 * bl BN FD (fun i => ip (ph i) (cb BN c ph)) c + bl BN FR c c) + wp ut w w / Al := by
  have ts : Trial (cb BN c ph) := tcb tph
  let v (g i) := dt BN c (FC · g i)
  let f (g) := cb Fm (v g) fun i => ph (Fi g i)
  have h := H.2.2.2.2.1
  --> h : ∀ g < 15, ∀ i < Fm, Fi g i < BN ∧ ∀ m < RM g, 0 < RB g m + 2 * BA (Fi g i)
  have a {w : Fn} (hw : Trial w) : bl BN FD (fun i => ip (ph i) w) c = ∑ g ∈ range 15, ip (f g) w := by
    rw [bl, dt_swap]; simp only [FD, dt_sum (s := range 15)]; refine sum_congr rfl fun g hg => ?_
    --> g : ℕ;  hg : g ∈ range 15
    --> ⊢ (dt BN c fun i => dt BN (fun i => ip (ph i) w) fun i_1 => ∑ i_2 ∈ range Fm, if Fi g i_2 = i_1 then FC i g i_2 else 0) = ip (f g) w
    simp only [dt_scat fun i hi => (h g (mem_range.1 hg) i hi).1]
    --> ⊢ (dt BN c fun i => dt Fm (FC i g) fun i => ip (ph (Fi g i)) w) = ip (f g) w
    exact ((cb_ip hw fun _ => tph _).trans dt_assoc).symm
  have b : bl BN FR c c = ∑ g ∈ range 15, bl Fm (FP g) (v g) (v g) := by
    unfold FR; simp only [v, bl_conj]; simp only [bl, dt_sum (s := range 15), FQ, mz]; /-> ⊢ (∑ j ∈ range 15, dt BN c fun i => dt BN c fun i_1 => ∑ x ∈ range Fm, FC i j x * ∑ x_1 ∈ range Fm, FC i_1 j x_1 * FP j x x_1) = ∑ x ∈ range 15, dt BN c fun i => dt BN c fun b => dt Fm (FC i x) fun i => dt Fm (FC b x) (FP x i) -/ rfl
  rw [a hw, a ts, b, wp_ut ts hw, wp_ut ts ts, wp_ut hw hw]
  --> ⊢ 2 * (∑ a ∈ range 15, wp (ua a) (cb BN c ph) w - ∑ g ∈ range 15, ip (f g) w) ≤ Al * (∑ a ∈ range 15, wp (ua a) (cb BN c ph) (cb BN c ph) - 2 * ∑ g ∈ range 15, ip (f g) (cb BN c ph) + ∑ g ∈ range 15, bl Fm (FP g) (v g) (v g)) + (∑ a ∈ range 15, wp (ua a) w w) / Al
  simp only [mul_sum, sum_div, ← sum_sub_distrib, ← sum_add_distrib]; refine sum_le_sum fun g hg => ?_
  --> g : ℕ;  hg : g ∈ range 15
  --> ⊢ 2 * (wp (ua g) (cb BN c ph) w - ip (f g) w) ≤ Al * (wp (ua g) (cb BN c ph) (cb BN c ph) - 2 * ip (f g) (cb BN c ph) + bl Fm (FP g) (v g) (v g)) + wp (ua g) w w / Al
  rw [mem_range] at hg
  --> hg : g < 15
  have P : HI (fun x => rp g ‖x - nu g‖ * (f g x * f g x)) (bl Fm (FP g) (v g) (v g)) := HI.cb fun i hi j hj => by
    --> i : ℕ;  hi : i < Fm;  j : ℕ;  hj : j < Fm
    --> ⊢ HI (fun x => rp g ‖x - nu g‖ * (ph (Fi g i) x * ph (Fi g j) x)) (FP g i j)
    have p (m) (hm : m < RM g) : 0 < RB g m + (BA (Fi g i) + BA (Fi g j)) := by linarith [(h g hg i hi).2 m hm, (h g hg j hj).2 m hm]
    refine (HI.dt (RD g) fun m hm => tri (g * 18) (p m hm)).cg (fun x => ?_) (sy (FPf g) i j rfl (dt_congr fun m hm => tri_comm _ (p m hm)))
    --> x : Space
    --> ⊢ … = dt (RM g) (RD g) fun x_1 => gs (RB g x_1) (pt (CX (g * 18))) x * (ph (Fi g i) x * ph (Fi g j) x)
    rw [dt_mulr, show pt (CX (g * 18)) = nu g from cx_nu hg (k := 0) (by omega)]; /-> ⊢ … = (dt (RM g) (RD g) fun x_1 => gs (RB g x_1) (nu g) x) * (ph (Fi g i) x * ph (Fi g j) x) -/ rfl
  have := resid (f := f g) 1 (wua g) ts (tcb fun _ => tph _) hw alp ((volume.ae_ne (nu g)).mono fun x hx => ⟨ru_nn (norm_sub_pos_iff.2 hx), ru_rp R (by omega) (norm_sub_pos_iff.2 hx)⟩) P
  --> this : 2 * 1 * (wp (ua g) (cb BN c ph) w - ip (f g) w) ≤ Al * 1 ^ 2 * (wp (ua g) (cb BN c ph) (cb BN c ph) - 2 * ip (cb BN c ph) (f g) + bl Fm (FP g) (v g) (v g)) + wp (ua g) w w / Al
  rw [ip_comm (g := f g)] at this; /-> this : … ≤ Al * 1 ^ 2 * (wp (ua g) (cb BN c ph) (cb BN c ph) - 2 * ip (f g) (cb BN c ph) + bl Fm (FP g) (v g) (v g)) + wp (ua g) w w / Al -/ linarith
end AD
end
end

-- Module Ons
def Ons.Facts : Prop :=
  (∀ «l» : ℕ, «l» < (Numerics.«WN») → ((Numerics.«CA» ((270 : ℕ) + «l»)) < Numerics.«E0»)) ∧
  (Numerics.psd (Numerics.«WN») fun «i» «j» : ℕ => ((if («i» = «j») then ((1 : ℝ) / (Numerics.«Wt» «i»)) else (0 : ℝ)) - ((((Numerics.«Wf» «i») * (Numerics.«Wf» «j»)) * (Numerics.«Ki» (Numerics.«Wh» «i») (Numerics.«Wh» «j») (∑ «k» ∈ Finset.range (3 : ℕ), (((Numerics.«CX» ((270 : ℕ) + «i») «k») - (Numerics.«CX» ((270 : ℕ) + «j») «k»)) ^ (2 : ℕ))))) / ((4 : ℝ) * Real.pi)))) ∧
  (∀ «a» : ℕ, «a» < (15 : ℕ) → ((∑ «k» ∈ Finset.range (3 : ℕ), (Numerics.«RQ» «a» «k»)) = (Numerics.«NZ» «a»))) ∧
  True
section
noncomputable section
namespace AD
open QM Real Finset Numerics
def wc (l : ℕ) := ∑ a ∈ range 45, RQ (a / 3) (a % 3) / Ms (RE (a / 3) (a % 3)) * ip (gs (RE (a / 3) (a % 3)) (nu (a / 3))) (gs (Wh l) (pt (CX (270 + l)))) * Wf l
lemma co_add {f g : Fn} (hf : Trial f) (hg : Trial g) : co (fun x => f x + -1 * g x) (fun x => f x + -1 * g x) = co f f - 2 * co f g + co g g := by
  have h (i : ℕ) : Trial (if i = 0 then f else g) := by split_ifs <;> assumption
  rw [← cb_two, co2 h h]; simp [dt, sum_range_succ, co_comm hg hf]; /-> ⊢ co f f + -co f g + (co g g + -co f g) = co f f - 2 * co f g + co g g -/ ring
lemma ons0 (H : Ons.Facts) (x : ℕ → Space) : ∑ l ∈ range WN, Wt l * (∑ i ∈ range 70, cg (270 + l) (x i) - wc l) ^ 2 ≤
    ∑ i ∈ range 70, ∑ j ∈ range 70, softCoulomb √(Red E0 E0) ‖x i - x j‖ - 2 * ∑ i ∈ range 70, ∑ a ∈ range 15, ∑ k ∈ range 3, RQ a k * softCoulomb √(RV a k) ‖x i - nu a‖
    + 2 * (Eref - 70 * √(Red E0 E0) / √π) := by
  have e := e0p; have me := ms_pos e
  --> e : 0 < E0;  me : 0 < Ms E0
  have t1 (i) : Trial (gs E0 (x i)) := tgs e
  have t2 (a) : Trial (gs (RE (a / 3) (a % 3)) (nu (a / 3))) := tgs (rep _ _)
  obtain ⟨f, ef⟩ : ∃ f, f = cb 70 (fun _ => 1 / Ms E0) fun i => gs E0 (x i) := ⟨_, rfl⟩
  --> f : Space → ℝ;  ef : f = cb 70 (fun x => 1 / Ms E0) fun i => gs E0 (x i)
  obtain ⟨g, eg⟩ : ∃ g, g = cb 45 (fun a => RQ (a / 3) (a % 3) / Ms (RE (a / 3) (a % 3))) fun a => gs (RE (a / 3) (a % 3)) (nu (a / 3)) := ⟨_, rfl⟩
  have tf : Trial f := ef ▸ tcb t1
  have tg : Trial g := eg ▸ tcb t2
  have hp {l} (h : l < WN) : 0 < Wh l := div_pos (mul_pos e (cap _)) (sub_pos.2 (H.1 l h))
  let h (l) := gs (if l < WN then Wh l else 1) (pt (CX (270 + l)))
  have th (l) : Trial (h l) := tgs (by split_ifs with a; /-> l : ℕ;  a : l < WN  ⊢ 0 < Wh l -/ exacts [hp a, one_pos])
  have D : Du WN (fun i j => Wf i * Wf j * Ki (Wh i) (Wh j) (∑ k ∈ range 3, (CX (270 + i) k - CX (270 + j) k) ^ 2) / (4 * π))
      (fun l => ∑ i ∈ range 70, cg (270 + l) (x i) - wc l) (co f f - 2 * co f g + co g g) := fun c => by
    --> c : Sq
    --> ⊢ (2 * dt WN c fun l => ∑ i ∈ range 70, cg (270 + l) (x i) - wc l) - bl WN (fun i j => Wf i * Wf j * Ki (Wh i) (Wh j) (∑ k ∈ range 3, (CX (270 + i) k - CX (270 + j) k) ^ 2) / (4 * π)) c c ≤ co f f - 2 * co f g + co g g
    have tr : Trial fun x => f x + -1 * g x := by fun_prop
    have := coul tr (tcb (n := WN) (v := fun l => c l * Wf l / (4 * π)) th)
    --> this : 2 * ip (fun x => f x + -1 * g x) (cb WN (fun l => c l * Wf l / (4 * π)) h) ≤ kn (cb WN (fun l => c l * Wf l / (4 * π)) h) (cb WN (fun l => c l * Wf l / (4 * π)) h) + (co (fun x => f x + -1 * g x) fun x => f x + -1 * g x) / (4 * π)
    rw [co_add tf tg, ← sub_le_iff_le_add', le_div_iff₀ (by positivity), ip_cb tr th, kn2 th th, sub_mul, mul_assoc] at this
    --> this : 2 * ((dt WN (fun l => c l * Wf l / (4 * π)) fun i => ip (fun x => f x + -1 * g x) (h i)) * (4 * π)) - (dt WN (fun l => c l * Wf l / (4 * π)) fun i => dt WN (fun l => c l * Wf l / (4 * π)) fun j => kn (h i) (h j)) * (4 * π) ≤ co f f - 2 * co f g + co g g
    refine le_trans (le_of_eq ?_) this
    --> ⊢ … = 2 * ((dt WN (fun l => c l * Wf l / (4 * π)) fun i => ip (fun x => f x + -1 * g x) (h i)) * (4 * π)) - (dt WN (fun l => c l * Wf l / (4 * π)) fun i => dt WN (fun l => c l * Wf l / (4 * π)) fun j => kn (h i) (h j)) * (4 * π)
    congr 1
    --> ⊢ (2 * dt WN c fun l => ∑ i ∈ range 70, cg (270 + l) (x i) - wc l) = 2 * ((dt WN (fun l => c l * Wf l / (4 * π)) fun i => ip (fun x => f x + -1 * g x) (h i)) * (4 * π))
    · congr 1; rw [dt, dt, sum_mul]; refine sum_congr rfl fun l hl => ?_
      --> l : ℕ;  hl : l ∈ range WN
      --> ⊢ c l * (∑ i ∈ range 70, cg (270 + l) (x i) - wc l) = c l * Wf l / (4 * π) * ip (fun x => f x + -1 * g x) (h l) * (4 * π)
      rw [mem_range] at hl
      --> hl : l < WN
      have a : ip (fun x => f x + -1 * g x) (h l) = ip f (h l) - ip g (h l) := by
        have := th l; generalize h l = k at *
        --> k : Space → ℝ;  this : Trial k  ⊢ ip (fun x => f x + -1 * g x) k = ip f k - ip g k
        simp only [ip, neg_one_mul, ← sub_eq_add_neg, sub_mul]; /-> ⊢ ∫ (x : Space), f x * k x - g x * k x = (∫ (x : Space), f x * k x) - ∫ (x : Space), g x * k x -/ exact integral_sub (by fun_prop) (by fun_prop)
      have b : wc l = ip g (h l) * Wf l := by rw [eg, cb_ip (th l) t2, dt, sum_mul]; /-> ⊢ wc l = ∑ i ∈ range 45, RQ (i / 3) (i % 3) / Ms (RE (i / 3) (i % 3)) * ip (gs (RE (i / 3) (i % 3)) (nu (i / 3))) (h l) * Wf l -/ simp only [h, if_pos hl, wc]
      have r : Red E0 (Wh l) = CA (270 + l) := by
        have := sub_pos.2 (H.1 l hl); rw [Red, div_eq_iff (add_pos e (hp hl)).ne', Wh]; field_simp; /-> this : 0 < E0 - CA (270 + l)  ⊢ E0 * CA (270 + l) = CA (270 + l) * (E0 - CA (270 + l) + CA (270 + l)) -/ ring
      have d : ∑ i ∈ range 70, cg (270 + l) (x i) = ip f (h l) * Wf l := by
        rw [ef, cb_ip (th l) t1, dt, sum_mul]; congr! 1
        --> a✝ : x✝ ∈ range 70  ⊢ cg (270 + l) (x x✝) = 1 / Ms E0 * ip (gs E0 (x x✝)) (h l) * Wf l
        have := ms_pos (add_pos e (hp hl))
        --> this : 0 < Ms (E0 + Wh l)
        simp only [h, if_pos hl, ip_gs e (hp hl), Ov, r, Wf]; rw [cg, gs]; /-> ⊢ rexp (-CA (270 + l) * ‖x x✝ - pt (CX (270 + l))‖ ^ 2) = 1 / Ms E0 * (Ms (E0 + Wh l) * rexp (-CA (270 + l) * ‖x x✝ - pt (CX (270 + l))‖ ^ 2)) * (Ms E0 / Ms (E0 + Wh l)) -/ field_simp
      rw [a, b, d]; /-> ⊢ c l * (ip f (h l) * Wf l - ip g (h l) * Wf l) = c l * Wf l / (4 * π) * (ip f (h l) - ip g (h l)) * (4 * π) -/ field_simp
    --> ⊢ bl WN (fun i j => Wf i * Wf j * Ki (Wh i) (Wh j) (∑ k ∈ range 3, (CX (270 + i) k - CX (270 + j) k) ^ 2) / (4 * π)) c c = (dt WN (fun l => c l * Wf l / (4 * π)) fun i => dt WN (fun l => c l * Wf l / (4 * π)) fun j => kn (h i) (h j)) * (4 * π)
    · simp only [bl, dt, mul_sum, sum_mul, d2]; refine sum_congr rfl fun i hi => sum_congr rfl fun j hj => ?_
      --> i : ℕ;  hi : i ∈ range WN;  j : ℕ;  hj : j ∈ range WN
      --> ⊢ c i * (c j * (Wf i * Wf j * Ki (Wh i) (Wh j) (‖pt (CX (270 + i)) - pt (CX (270 + j))‖ ^ 2) / (4 * π))) = c i * Wf i / (4 * π) * (c j * Wf j / (4 * π) * kn (h i) (h j)) * (4 * π)
      rw [mem_range] at hi hj
      --> hi : i < WN;  hj : j < WN
      simp only [h, if_pos hi, if_pos hj, kn_gs (hp hi) (hp hj)]; /-> ⊢ … = c i * Wf i / (4 * π) * (c j * Wf j / (4 * π) * Ki (Wh i) (Wh j) (‖pt (CX (270 + i)) - pt (CX (270 + j))‖ ^ 2)) * (4 * π) -/ field_simp
  refine le_trans (le_of_eq (by congr! 1; simp [mul_comm])) ((D.sq H.2.1).trans (le_of_eq ?_))
  --> ⊢ co f f - 2 * co f g + co g g = …
  have mr (a) := ms_pos (rep (a / 3) (a % 3))
  --> mr : ∀ (a : ℕ), 0 < Ms (RE (a / 3) (a % 3))
  rw [ef, eg, co2 t1 t1, co2 t1 t2, co2 t2 t2]; congr 1; congr 1
  --> ⊢ (dt 70 (fun x => 1 / Ms E0) fun i => dt 70 (fun x => 1 / Ms E0) fun j => co (gs E0 (x i)) (gs E0 (x j))) = …
  · simp only [dt, mul_sum, co_gs e e, Co, sfn (red_pos e e)]; congr! 2; /-> x✝¹ : ℕ;  a✝¹ : x✝¹ ∈ range 70;  x✝ : ℕ;  a✝ : x✝ ∈ range 70  ⊢ 1 / Ms E0 * (1 / Ms E0 * (Ms E0 * Ms E0 * softCoulomb √(Red E0 E0) ‖x x✝¹ - x x✝‖)) = softCoulomb √(Red E0 E0) ‖x x✝¹ - x x✝‖ -/ field_simp
  --> ⊢ (2 * dt 70 (fun x => 1 / Ms E0) fun i => dt 45 (fun a => RQ (a / 3) (a % 3) / Ms (RE (a / 3) (a % 3))) fun j => co (gs E0 (x i)) (gs (RE (j / 3) (j % 3)) (nu (j / 3)))) = …
  · congr 1; refine sum_congr rfl fun i _ => ?_
    --> i : ℕ;  x✝ : i ∈ range 70  ⊢ (fun x => 1 / Ms E0) i * (fun i => …) i = …
    rw [← sum_range_div_mod 15 3]; simp only [dt, mul_sum, co_gs e (rep _ _), Co, sfn (red_pos e (rep _ _)), RV]
    --> ⊢ ∑ i_1 ∈ range 45, 1 / Ms E0 * (RQ (i_1 / 3) (i_1 % 3) / Ms (RE (i_1 / 3) (i_1 % 3)) * (Ms E0 * Ms (RE (i_1 / 3) (i_1 % 3)) * softCoulomb √(Red E0 (RE (i_1 / 3) (i_1 % 3))) ‖x i - nu (i_1 / 3)‖)) = ∑ p ∈ range (15 * 3), RQ (p / 3) (p % 3) * softCoulomb √(Red E0 (RE (p / 3) (p % 3))) ‖x i - nu (p / 3)‖
    refine sum_congr rfl fun a _ => ?_; have := mr a; /-> a : ℕ;  x✝ : a ∈ range (15 * 3);  this : 0 < Ms (RE (a / 3) (a % 3))  ⊢ 1 / Ms E0 * (RQ (a / 3) (a % 3) / Ms (RE (a / 3) (a % 3)) * (Ms E0 * Ms (RE (a / 3) (a % 3)) * softCoulomb √(Red E0 (RE (a / 3) (a % 3))) ‖x i - nu (a / 3)‖)) = RQ (a / 3) (a % 3) * softCoulomb √(Red E0 (RE (a / 3) (a % 3))) ‖x i - nu (a / 3)‖ -/ field_simp
  --> ⊢ (dt 45 (fun a => RQ (a / 3) (a % 3) / Ms (RE (a / 3) (a % 3))) fun i => dt 45 (fun a => RQ (a / 3) (a % 3) / Ms (RE (a / 3) (a % 3))) fun j => co (gs (RE (i / 3) (i % 3)) (nu (i / 3))) (gs (RE (j / 3) (j % 3)) (nu (j / 3)))) = 2 * (Eref - 70 * √(Red E0 E0) / √π)
  · rw [Eref, add_sub_cancel_right, mul_div_cancel₀ _ two_ne_zero]
    --> ⊢ … = ∑ a ∈ range 45, RQ (a / 3) (a % 3) * ∑ b ∈ range 45, RQ (b / 3) (b % 3) * Sf (Red (RE (a / 3) (a % 3)) (RE (b / 3) (b % 3))) (∑ k ∈ range 3, (NX (a / 3) k - NX (b / 3) k) ^ 2)
    simp only [dt, mul_sum, co_gs (rep _ _) (rep _ _), Co, d2, nu]; congr! 2 with a _ b; have := mr a; have := mr b; field_simp
lemma pair_sum {N} (F : Fin N → Fin N → ℝ) (h : ∀ i j, F i j = F j i) : ∑ i, ∑ j, F i j = 2 * ∑ i, ∑ j ∈ Iio i, F i j + ∑ i, F i i := by
  have e : ∑ i, ∑ j ∈ Iio i, F i j = ∑ i, ∑ j ∈ Ioi i, F i j := by
    rw [sum_comm' (t' := univ) (s' := fun j => Ioi j) (by simp)]; congr! 2; apply h
  rw [two_mul]; nth_rw 1 [e]; simp only [← sum_add_distrib]; congr! 1 with i
  rw [← sum_disjUnion (disjoint_Ioi_Iio i), Ioi_disjUnion_Iio, ← sum_compl_add_sum {i}, sum_singleton]
lemma ons (H : Ons.Facts) (x : Config 70) : ∑ i, ∑ j ∈ Iio i, ru 15 ‖x i - x j‖ - ∑ i, ut (x i) + ∑ l ∈ range WN, Wt l / 2 * (∑ i, cg (270 + l) (x i) - wc l) ^ 2 + (Enn - Eref) ≤
    (molecule 70 35 nuclei).potential x := by
  have h := ons0 H fun i => x (Fin.ofNat 70 i)
  --> h : ∑ l ∈ range WN, Wt l * (∑ i ∈ range 70, cg (270 + l) (x (Fin.ofNat 70 i)) - wc l) ^ 2 ≤ ∑ i ∈ range 70, ∑ j ∈ range 70, softCoulomb √(Red E0 E0) ‖x (Fin.ofNat 70 i) - x (Fin.ofNat 70 j)‖ - 2 * ∑ i ∈ range 70, ∑ a ∈ range 15, ∑ k ∈ range 3, RQ a k * softCoulomb √(RV a k) ‖x (Fin.ofNat 70 i) - nu a‖ + 2 * (Eref - 70 * √(Red E0 E0) / √π)
  simp only [sum_range (n := 70), Fin.ofNat_val_eq_self] at h
  --> h : ∑ x_1 ∈ range WN, Wt x_1 * (∑ x_2, cg (270 + x_1) (x x_2) - wc x_1) ^ 2 ≤ ∑ x_1, ∑ x_2, softCoulomb √(Red E0 E0) ‖x x_1 - x x_2‖ - 2 * ∑ x_1, ∑ x_2 ∈ range 15, ∑ x_3 ∈ range 3, RQ x_2 x_3 * softCoulomb √(RV x_2 x_3) ‖x x_1 - nu x_2‖ + 2 * (Eref - 70 * √(Red E0 E0) / √π)
  rw [pair_sum _ fun i j => by rw [norm_sub_rev]] at h
  --> h : … ≤ 2 * ∑ i, ∑ j < i, softCoulomb √(Red E0 E0) ‖x i - x j‖ + ∑ i, softCoulomb √(Red E0 E0) ‖x i - x i‖ - … + 2 * (Eref - 70 * √(Red E0 E0) / √π)
  simp only [sub_self, norm_zero, softCoulomb_zero, sum_const, card_univ, Fintype.card_fin, nsmul_eq_mul] at h
  --> h : … ≤ … + ↑70 * (2 * √(Red E0 E0) / √π) - … + 2 * (Eref - 70 * √(Red E0 E0) / √π)
  have a (r) : ru 15 r = 1 / r - softCoulomb √(Red E0 E0) r := by simp [ru, RQ, RV, RE, sum_range_succ]
  have b (y) : ut y = ∑ a ∈ range 15, NZ a * (1 / ‖y - nu a‖) - ∑ a ∈ range 15, ∑ k ∈ range 3, RQ a k * softCoulomb √(RV a k) ‖y - nu a‖ := by
    rw [← sum_sub_distrib]; refine sum_congr rfl fun a ha => ?_
    --> a : ℕ;  ha : a ∈ range 15
    --> ⊢ ua a y = NZ a * (1 / ‖y - nu a‖) - ∑ k ∈ range 3, RQ a k * softCoulomb √(RV a k) ‖y - nu a‖
    simp only [ua, ru, mul_sub, sum_sub_distrib, ← sum_mul, H.2.2.1 a (mem_range.1 ha)]
  simp only [molecule, coulomb, enn, nsum, a, b, sum_sub_distrib, div_mul_eq_mul_div (Wt _), ← sum_div]
  push_cast at h; /-> h : … ≤ … + 70 * (2 * √(Red E0 E0) / √π) - … + 2 * (Eref - 70 * √(Red E0 E0) / √π)  ⊢ (long) -/ linear_combination h / 2
end AD
end
end

-- Module Fk
section
noncomputable section
namespace AD
open QM Real Finset Numerics
open QM.Fock
local notation "⟪" x ", " y "⟫" => inner ℝ x y
def ex (s t : ℕ) (f g : Fn) (Ψ : Fock) : Fock := create s f (destroy t g Ψ)
def ee (f g : Fn) (Ψ : Fock) : Fock := ex 0 0 f g Ψ + ex 1 1 f g Ψ
def g1 (Ψ : Fock) (s : ℕ) (f g : Fn) : ℝ := ⟪destroy s f Ψ, destroy s g Ψ⟫
def ga (Ψ : Fock) (f g : Fn) : ℝ := g1 Ψ 0 f g + g1 Ψ 1 f g
def g2 (Ψ : Fock) (s t : ℕ) (a b c d : Fn) : ℝ := ⟪destroy t b (destroy s a Ψ), destroy t d (destroy s c Ψ)⟫
def gb (Ψ : Fock) (a b c d : Fn) : ℝ := ∑ s ∈ range 2, ∑ t ∈ range 2, g2 Ψ s t a b c d
variable {Ψ Φ : Fock} {a b c d : Fn} {s t : ℕ}
lemma icomm (x y : Fock) : ⟪x, y⟫ = ⟪y, x⟫ := real_inner_comm _ _
lemma g1_comm (s a b) : g1 Ψ s a b = g1 Ψ s b a := icomm _ _
lemma ga_comm (a b) : ga Ψ a b = ga Ψ b a := by simp only [ga, g1_comm _ a]
lemma gb_comm (a b c d) : gb Ψ a b c d = gb Ψ c d a b := by unfold gb g2; congr! 2; /-> x✝¹ : ℕ;  a✝¹ : x✝¹ ∈ range 2;  x✝ : ℕ;  a✝ : x✝ ∈ range 2  ⊢ ⟪(destroy x✝ b) ((destroy x✝¹ a) Ψ), (destroy x✝ d) ((destroy x✝¹ c) Ψ)⟫ = ⟪(destroy x✝ d) ((destroy x✝¹ c) Ψ), (destroy x✝ b) ((destroy x✝¹ a) Ψ)⟫ -/ exact icomm _ _
lemma gb_swap (a b c d) : gb Ψ a b c d = gb Ψ b a d c := by
  unfold gb g2; rw [sum_comm]; congr! 2
  --> x✝¹ : ℕ;  a✝¹ : x✝¹ ∈ range 2;  x✝ : ℕ;  a✝ : x✝ ∈ range 2
  --> ⊢ ⟪(destroy x✝¹ b) ((destroy x✝ a) Ψ), (destroy x✝¹ d) ((destroy x✝ c) Ψ)⟫ = ⟪(destroy x✝ a) ((destroy x✝¹ b) Ψ), (destroy x✝ c) ((destroy x✝¹ d) Ψ)⟫
  rw [destroy_destroy (f := b), destroy_destroy (f := d), inner_neg_neg]
lemma icr : ⟪Φ, create s a Ψ⟫ = ⟪destroy s a Φ, Ψ⟫ := by rw [icomm, inner_create, icomm]
lemma icc (ha : Trial a) (hc : Trial c) : ⟪create s a Ψ, create t c Φ⟫ = (if s = t then ip a c else 0) * ⟪Ψ, Φ⟫ - ⟪destroy t c Ψ, destroy s a Φ⟫ := by
  rw [inner_create, destroy_create _ _ _ ha.rapid hc.rapid, inner_sub_right, real_inner_smul_right, icr]; /-> ⊢ (if s = t then ∫ (y : Space), a y * c y else 0) * ⟪Ψ, Φ⟫ - ⟪(destroy t c) Ψ, (destroy s a) Φ⟫ = … -/ rfl
lemma ex1 (ha : Trial a) (hc : Trial c) : ⟪ex s s a b Ψ, ex t t c d Ψ⟫ = (if s = t then ip a c * g1 Ψ s b d else 0) + g2 Ψ s t b c a d := by
  rw [ex, ex, icc ha hc, destroy_destroy (f := a), inner_neg_right]; /-> ⊢ (if s = t then ip a c else 0) * ⟪(destroy s b) Ψ, (destroy t d) Ψ⟫ - -⟪(destroy t c) ((destroy s b) Ψ), (destroy t d) ((destroy s a) Ψ)⟫ = … -/ split_ifs with h <;> simp [h, g1, g2]
lemma ex2 (ha : Trial a) (hc : Trial c) : ⟪ex s t a b Ψ, ex s t c d Ψ⟫ = ip a c * g1 Ψ t b d - g2 Ψ t s b c d a := by
  rw [ex, ex, icc ha hc, if_pos rfl]; /-> ⊢ ip a c * ⟪(destroy t b) Ψ, (destroy t d) Ψ⟫ - ⟪(destroy s c) ((destroy t b) Ψ), (destroy s a) ((destroy t d) Ψ)⟫ = … -/ rfl
lemma eee (ha : Trial a) (hc : Trial c) : ⟪ee a b Ψ, ee c d Ψ⟫ = ip a c * ga Ψ b d + gb Ψ b c a d := by
  simp [ee, inner_add_left, inner_add_right, ex1 ha hc, ga, gb, sum_range_succ]; /-> ⊢ ip a c * g1 Ψ 0 b d + g2 Ψ 0 0 b c a d + g2 Ψ 1 0 b c a d + (g2 Ψ 0 1 b c a d + (ip a c * g1 Ψ 1 b d + g2 Ψ 1 1 b c a d)) = ip a c * (g1 Ψ 0 b d + g1 Ψ 1 b d) + (g2 Ψ 0 0 b c a d + g2 Ψ 0 1 b c a d + (g2 Ψ 1 0 b c a d + g2 Ψ 1 1 b c a d)) -/ ring
lemma iee : ⟪Ψ, ee a b Ψ⟫ = ga Ψ a b := by simp only [ee, ex, inner_add_right, icr, ga, g1]
lemma trip (ha : Trial a) (hc : Trial c) : ⟪ex 0 1 a b Ψ, ex 0 1 c d Ψ⟫ + ⟪ex 1 0 a b Ψ, ex 1 0 c d Ψ⟫ + ⟪ex 0 0 a b Ψ - ex 1 1 a b Ψ, ex 0 0 c d Ψ - ex 1 1 c d Ψ⟫ / 2 =
    3 / 2 * ip a c * ga Ψ b d - gb Ψ b c d a - gb Ψ b c a d / 2 := by
  have := eee (Ψ := Ψ) (b := b) (d := d) ha hc
  --> this : ⟪ee a b Ψ, ee c d Ψ⟫ = ip a c * ga Ψ b d + gb Ψ b c a d
  simp only [ee, inner_add_left, inner_add_right, inner_sub_left, inner_sub_right, ex2 ha hc, gb, ga, sum_range_succ, sum_range_zero] at this ⊢
  --> this : ip a c * g1 Ψ 0 b d - g2 Ψ 0 0 b c d a + ⟪ex 1 1 a b Ψ, ex 0 0 c d Ψ⟫ + (⟪ex 0 0 a b Ψ, ex 1 1 c d Ψ⟫ + (ip a c * g1 Ψ 1 b d - g2 Ψ 1 1 b c d a)) = ip a c * (g1 Ψ 0 b d + g1 Ψ 1 b d) + (0 + (0 + g2 Ψ 0 0 b c a d + g2 Ψ 0 1 b c a d) + (0 + g2 Ψ 1 0 b c a d + g2 Ψ 1 1 b c a d))
  --> ⊢ (long)
  linarith
lemma qq (n : ⟪Ψ, Ψ⟫ = 1) (ha : Trial a) (hb : Trial b) (hc : Trial c) (hd : Trial d) :
    ∑ s ∈ range 2, ∑ t ∈ range 2, ⟪create s a (create t b Ψ), create s c (create t d Ψ)⟫ =
    gb Ψ a b c d + (4 * ip a c * ip b d - 2 * ip a d * ip b c) - 2 * ip a c * ga Ψ b d - 2 * ip b d * ga Ψ a c + ip a d * ga Ψ b c + ip b c * ga Ψ a d := by
  rw [gb_comm, ga_comm b d, ga_comm a c, ga_comm a d, ga_comm b c]
  --> ⊢ … = gb Ψ c d a b + … - 2 * ip a c * ga Ψ d b - 2 * ip b d * ga Ψ c a + ip a d * ga Ψ c b + ip b c * ga Ψ d a
  simp only [icc ha hc, destroy_create _ _ _ hc.rapid hb.rapid, destroy_create _ _ _ ha.rapid hd.rapid, inner_sub_left, inner_sub_right, real_inner_smul_left, real_inner_smul_right, icc hb hd, n]
  simp only [inner_create, icr]
  simp [sum_range_succ, gb, g2, ga, g1, ip, mul_comm (c _)]; ring
lemma ga_le (n : ⟪Ψ, Ψ⟫ = 1) (ha : Trial a) : ga Ψ a a ≤ 2 * ip a a := by
  have this (s) := real_inner_self_nonneg (x := create s a Ψ)
  --> this : ∀ (s : ℕ), 0 ≤ ⟪(create s a) Ψ, (create s a) Ψ⟫
  simp only [icc ha ha, n, if_true] at this; unfold ga g1; /-> this : ∀ (s : ℕ), 0 ≤ ip a a * 1 - ⟪(destroy s a) Ψ, (destroy s a) Ψ⟫  ⊢ ⟪(destroy 0 a) Ψ, (destroy 0 a) Ψ⟫ + ⟪(destroy 1 a) Ψ, (destroy 1 a) Ψ⟫ ≤ 2 * ip a a -/ linarith [this 0, this 1]
lemma ee_le (ha : Trial a) : ⟪ee a b Ψ, ee a b Ψ⟫ ≤ 2 * ip a a * ga Ψ b b := by
  have h := real_inner_self_nonneg (x := ex 0 0 a b Ψ - ex 1 1 a b Ψ)
  --> h : 0 ≤ ⟪ex 0 0 a b Ψ - ex 1 1 a b Ψ, ex 0 0 a b Ψ - ex 1 1 a b Ψ⟫
  have k (s) : 0 ≤ g2 Ψ s s b a b a := real_inner_self_nonneg
  simp only [ee, inner_add_left, inner_add_right, inner_sub_left, inner_sub_right, ex2 ha ha, ga] at h ⊢
  --> h : 0 ≤ ip a a * g1 Ψ 0 b b - g2 Ψ 0 0 b a b a - ⟪ex 1 1 a b Ψ, ex 0 0 a b Ψ⟫ - (⟪ex 0 0 a b Ψ, ex 1 1 a b Ψ⟫ - (ip a a * g1 Ψ 1 b b - g2 Ψ 1 1 b a b a))
  --> ⊢ ip a a * g1 Ψ 0 b b - g2 Ψ 0 0 b a b a + ⟪ex 1 1 a b Ψ, ex 0 0 a b Ψ⟫ + (⟪ex 0 0 a b Ψ, ex 1 1 a b Ψ⟫ + (ip a a * g1 Ψ 1 b b - g2 Ψ 1 1 b a b a)) ≤ 2 * ip a a * (g1 Ψ 0 b b + g1 Ψ 1 b b)
  linarith [k 0, k 1]
lemma am2 (x y : Fock) {e : ℝ} (h : 0 < e) : 2 * ⟪x, y⟫ ≤ e * ⟪x, x⟫ + 1 / e * ⟪y, y⟫ := by
  have := real_inner_self_nonneg (x := e • x - y)
  --> this : 0 ≤ ⟪e • x - y, e • x - y⟫
  simp only [inner_sub_left, inner_sub_right, real_inner_smul_left, real_inner_smul_right, icomm y x] at this
  --> this : 0 ≤ e * (e * ⟪x, x⟫) - e * ⟪x, y⟫ - (e * ⟪x, y⟫ - ⟪y, y⟫)
  generalize ⟪x, y⟫ = a, ⟪x, x⟫ = b, ⟪y, y⟫ = c at *
  --> a b c : ℝ;  this : 0 ≤ e * (e * b) - e * a - (e * a - c)  ⊢ 2 * a ≤ e * b + 1 / e * c
  field_simp; /-> ⊢ 2 * a * e ≤ e ^ 2 * b + c -/ linarith
def nn (g : Fn) (c : ℝ) (Ψ : Fock) : Fock := number 0 g Ψ + number 1 g Ψ - c • Ψ
lemma comm_n {g : Fn} (c : ℝ) (hg : Measurable g) (hC : ∀ y, |g y| ≤ 1) (ha : Trial a) (hb : Trial b) :
    ⟪nn g c Ψ, ee a b Ψ⟫ - ⟪nn g c Ψ, ee b a Ψ⟫ = ga Ψ (fun y => g y * a y) b - ga Ψ a (fun y => g y * b y) := by
  have k (s t) := inner_number s (destroy t a Ψ) (destroy t b Ψ) hg hC
  --> k : ∀ (s t : ℕ), ⟪(number s g) ((destroy t a) Ψ), (destroy t b) Ψ⟫ = ⟪(destroy t a) Ψ, (number s g) ((destroy t b) Ψ)⟫
  simp only [number_destroy _ _ _ ha.rapid hg hC, number_destroy _ _ _ hb.rapid hg hC, inner_sub_left, inner_sub_right] at k
  --> k : ∀ (s t : ℕ), ⟪(destroy t a) ((number s g) Ψ), (destroy t b) Ψ⟫ - ⟪if t = s then (destroy t fun y => g y * a y) Ψ else 0, (destroy t b) Ψ⟫ = ⟪(destroy t a) Ψ, (destroy t b) ((number s g) Ψ)⟫ - ⟪(destroy t a) Ψ, if t = s then (destroy t fun y => g y * b y) Ψ else 0⟫
  have k1 := k 0 0; have k2 := k 0 1; have k3 := k 1 0; have k4 := k 1 1
  --> k1 : ⟪(destroy 0 a) ((number 0 g) Ψ), (destroy 0 b) Ψ⟫ - ⟪if 0 = 0 then (destroy 0 fun y => g y * a y) Ψ else 0, (destroy 0 b) Ψ⟫ = ⟪(destroy 0 a) Ψ, (destroy 0 b) ((number 0 g) Ψ)⟫ - ⟪(destroy 0 a) Ψ, if 0 = 0 then (destroy 0 fun y => g y * b y) Ψ else 0⟫
  --> k2 : ⟪(destroy 1 a) ((number 0 g) Ψ), (destroy 1 b) Ψ⟫ - ⟪if 1 = 0 then (destroy 1 fun y => g y * a y) Ψ else 0, (destroy 1 b) Ψ⟫ = ⟪(destroy 1 a) Ψ, (destroy 1 b) ((number 0 g) Ψ)⟫ - ⟪(destroy 1 a) Ψ, if 1 = 0 then (destroy 1 fun y => g y * b y) Ψ else 0⟫
  --> k3 : ⟪(destroy 0 a) ((number 1 g) Ψ), (destroy 0 b) Ψ⟫ - ⟪if 0 = 1 then (destroy 0 fun y => g y * a y) Ψ else 0, (destroy 0 b) Ψ⟫ = ⟪(destroy 0 a) Ψ, (destroy 0 b) ((number 1 g) Ψ)⟫ - ⟪(destroy 0 a) Ψ, if 0 = 1 then (destroy 0 fun y => g y * b y) Ψ else 0⟫
  --> k4 : ⟪(destroy 1 a) ((number 1 g) Ψ), (destroy 1 b) Ψ⟫ - ⟪if 1 = 1 then (destroy 1 fun y => g y * a y) Ψ else 0, (destroy 1 b) Ψ⟫ = ⟪(destroy 1 a) Ψ, (destroy 1 b) ((number 1 g) Ψ)⟫ - ⟪(destroy 1 a) Ψ, if 1 = 1 then (destroy 1 fun y => g y * b y) Ψ else 0⟫
  simp only [if_true, one_ne_zero, zero_ne_one, if_false, inner_zero_left, inner_zero_right] at k1 k2 k3 k4
  --> k1 : … - ⟪(destroy 0 fun y => g y * a y) Ψ, (destroy 0 b) Ψ⟫ = … - ⟪(destroy 0 a) Ψ, (destroy 0 fun y => g y * b y) Ψ⟫
  --> k2 : ⟪(destroy 1 a) ((number 0 g) Ψ), (destroy 1 b) Ψ⟫ - 0 = ⟪(destroy 1 a) Ψ, (destroy 1 b) ((number 0 g) Ψ)⟫ - 0
  --> k3 : ⟪(destroy 0 a) ((number 1 g) Ψ), (destroy 0 b) Ψ⟫ - 0 = ⟪(destroy 0 a) Ψ, (destroy 0 b) ((number 1 g) Ψ)⟫ - 0
  --> k4 : … - ⟪(destroy 1 fun y => g y * a y) Ψ, (destroy 1 b) Ψ⟫ = … - ⟪(destroy 1 a) Ψ, (destroy 1 fun y => g y * b y) Ψ⟫
  rw [icomm _ (ee b a Ψ)]
  --> ⊢ ⟪nn g c Ψ, ee a b Ψ⟫ - ⟪ee b a Ψ, nn g c Ψ⟫ = ga Ψ (fun y => g y * a y) b - ga Ψ a fun y => g y * b y
  simp only [nn, ee, ex, inner_sub_left, inner_sub_right, inner_add_left, inner_add_right, real_inner_smul_left, real_inner_smul_right, ga, g1]
  simp only [icr, inner_create]; linarith
lemma rpa {g : Fn} (c : ℝ) (hg : Measurable g) (hC : ∀ y, |g y| ≤ 1) {p q : ℕ → Fn} (hp : ∀ k, Trial (p k)) (hq : ∀ k, Trial (q k))
    {e : ℝ} (he : 0 < e) {w : Sq} (hw : ∀ k, 0 < w k) {I : Finset ℕ} (hs : ∑ k ∈ I, w k ≤ 1) :
    ∑ k ∈ I, (ga Ψ (q k) (fun y => g y * p k y) - ga Ψ (p k) (fun y => g y * q k y)
      - (1 + e) / 2 * ∑ j ∈ I, (ip (q k) (q j) * ga Ψ (p k) (p j) - ip (p k) (p j) * ga Ψ (q k) (q j))
      - (2 + e + 1 / e) * (ip (p k) (p k) * ga Ψ (q k) (q k) / w k)) ≤ ⟪nn g c Ψ, nn g c Ψ⟫ / 2 := by
  obtain ⟨x, hx⟩ : ∃ x, x = ∑ k ∈ I, ee (q k) (p k) Ψ := ⟨_, rfl⟩
  obtain ⟨y, hy⟩ : ∃ x, x = ∑ k ∈ I, ee (p k) (q k) Ψ := ⟨_, rfl⟩
  have h1 : ∑ k ∈ I, (ga Ψ (q k) (fun y => g y * p k y) - ga Ψ (p k) (fun y => g y * q k y)) = ⟪nn g c Ψ, y⟫ - ⟪nn g c Ψ, x⟫ := by
    simp only [hx, hy, inner_sum, ← sum_sub_distrib, comm_n c hg hC (hp _) (hq _), ga_comm (q _)]
  have h2 : ∑ k ∈ I, ∑ j ∈ I, (ip (q k) (q j) * ga Ψ (p k) (p j) - ip (p k) (p j) * ga Ψ (q k) (q j)) = ⟪x, x⟫ - ⟪y, y⟫ := by
    simp only [hx, hy, sum_inner]; simp only [inner_sum, ← sum_sub_distrib]; congr! 2 with k _ j
    --> k : ℕ;  a✝¹ : k ∈ I;  j : ℕ;  a✝ : j ∈ I
    --> ⊢ ip (q k) (q j) * ga Ψ (p k) (p j) - ip (p k) (p j) * ga Ψ (q k) (q j) = ⟪ee (q k) (p k) Ψ, ee (q j) (p j) Ψ⟫ - ⟪ee (p k) (q k) Ψ, ee (p j) (q j) Ψ⟫
    rw [eee (hq _) (hq _), eee (hp _) (hp _), gb_comm (p k)]; /-> ⊢ … = ip (q k) (q j) * ga Ψ (p k) (p j) + gb Ψ (q k) (p j) (p k) (q j) - (ip (p k) (p j) * ga Ψ (q k) (q j) + gb Ψ (q k) (p j) (p k) (q j)) -/ ring
  have h3 : ⟪y, y⟫ ≤ 2 * ∑ k ∈ I, ip (p k) (p k) * ga Ψ (q k) (q k) / w k := by
    have : ∑ k ∈ I, 2 * ⟪y, ee (p k) (q k) Ψ⟫ ≤ ∑ k ∈ I, (w k * ⟪y, y⟫ + 2 * (ip (p k) (p k) * ga Ψ (q k) (q k) / w k)) :=
      sum_le_sum fun k _ => by
        --> k : ℕ;  x✝ : k ∈ I
        --> ⊢ 2 * ⟪y, ee (p k) (q k) Ψ⟫ ≤ w k * ⟪y, y⟫ + 2 * (ip (p k) (p k) * ga Ψ (q k) (q k) / w k)
        linear_combination am2 y (ee (p k) (q k) Ψ) (hw k) + mul_le_mul_of_nonneg_left (ee_le (Ψ := Ψ) (b := q k) (hp k)) (one_div_pos.2 (hw k)).le
    rw [sum_add_distrib, ← mul_sum, ← mul_sum, ← sum_mul, ← inner_sum, ← hy] at this
    --> this : 2 * ⟪y, y⟫ ≤ (∑ i ∈ I, w i) * ⟪y, y⟫ + 2 * ∑ i ∈ I, ip (p i) (p i) * ga Ψ (q i) (q i) / w i
    linarith [mul_le_mul_of_nonneg_right hs (real_inner_self_nonneg (x := y))]
  rw [sum_sub_distrib, sum_sub_distrib, h1, ← mul_sum, ← mul_sum, h2]
  --> ⊢ ⟪nn g c Ψ, y⟫ - ⟪nn g c Ψ, x⟫ - (1 + e) / 2 * (⟪x, x⟫ - ⟪y, y⟫) - (2 + e + 1 / e) * ∑ i ∈ I, ip (p i) (p i) * ga Ψ (q i) (q i) / w i ≤ ⟪nn g c Ψ, nn g c Ψ⟫ / 2
  have h4 := am2 (nn g c Ψ) (y - x) one_pos
  --> h4 : 2 * ⟪nn g c Ψ, y - x⟫ ≤ 1 * ⟪nn g c Ψ, nn g c Ψ⟫ + 1 / 1 * ⟪y - x, y - x⟫
  have h5 := am2 x (-y) he
  --> h5 : 2 * ⟪x, -y⟫ ≤ e * ⟪x, x⟫ + 1 / e * ⟪-y, -y⟫
  simp only [inner_sub_left, inner_sub_right, inner_neg_left, inner_neg_right, icomm y x] at h4 h5
  --> h4 : 2 * (⟪nn g c Ψ, y⟫ - ⟪nn g c Ψ, x⟫) ≤ 1 * ⟪nn g c Ψ, nn g c Ψ⟫ + 1 / 1 * (⟪y, y⟫ - ⟪x, y⟫ - (⟪x, y⟫ - ⟪x, x⟫))
  --> h5 : 2 * -⟪x, y⟫ ≤ e * ⟪x, x⟫ + 1 / e * - -⟪y, y⟫
  linarith [mul_le_mul_of_nonneg_left h3 (show 0 ≤ 2 + e + 1 / e by positivity)]

def s4 (n : ℕ) (F : ℕ → ℕ → ℕ → ℕ → ℝ) := ∑ a ∈ range n, ∑ b ∈ range n, ∑ c ∈ range n, ∑ d ∈ range n, F a b c d
section
variable {n : ℕ} (F G : ℕ → ℕ → ℕ → ℕ → ℝ)
lemma s12 : s4 n F = s4 n fun a b c d => F b a c d := sum_comm
lemma s23 : s4 n F = s4 n fun a b c d => F a c b d := sum_congr rfl fun _ _ => sum_comm
lemma s34 : s4 n F = s4 n fun a b c d => F a b d c := sum_congr rfl fun _ _ => sum_congr rfl fun _ _ => sum_comm
lemma s4_add : s4 n (fun a b c d => F a b c d + G a b c d) = s4 n F + s4 n G := by simp only [s4, sum_add_distrib]
lemma s4_cg (h : ∀ a b c d, F a b c d = G a b c d) : s4 n F = s4 n G := by simp only [s4, h]
lemma s4_flat (Q : Mx) : ∑ p ∈ range (n * n), ∑ q ∈ range (n * n), Q p q * F (p / n) (p % n) (q / n) (q % n) = s4 n fun a b c d => Q (a * n + b) (c * n + d) * F a b c d := by
  simp only [sum_mul_range, s4]; congr! 4 with a _ b hb c _ d hd
  --> a : ℕ;  a✝¹ : a ∈ range n;  b : ℕ;  hb : b ∈ range n;  c : ℕ;  a✝ : c ∈ range n;  d : ℕ
  --> hd : d ∈ range n
  --> ⊢ Q (a * n + b) (c * n + d) * F ((a * n + b) / n) ((a * n + b) % n) ((c * n + d) / n) ((c * n + d) % n) = …
  rw [mem_range] at hb hd; /-> hb : b < n;  hd : d < n -/ rw [dv hb, md hb, dv hd, md hd]
lemma s4_psd {Q : Mx} (h : psd (n * n) Q) (v : ℕ → ℕ → Fock) : 0 ≤ s4 n fun a b c d => Q (a * n + b) (c * n + d) * ⟪v a b, v c d⟫ := by
  rw [← s4_flat]; /-> ⊢ 0 ≤ ∑ p ∈ range (n * n), ∑ q ∈ range (n * n), Q p q * ⟪v (p / n) (p % n), v (q / n) (q % n)⟫ -/ exact sum_inner_nonneg h fun p => v (p / n) (p % n)
end
lemma sos (h1 : ⟪Ψ, Ψ⟫ = 1) {n} {Q G T : Mx} (hQ : psd (n * n) Q) (hG : psd (n * n + 1) G) (hT : psd (n * n) T) {f : ℕ → Fn} (hf : ∀ a, Trial (f a)) :
    ∑ a ∈ range n, ∑ b ∈ range n, (∑ c ∈ range n, ∑ d ∈ range n, ip (f c) (f d) * (2 * Q (c*n+a) (d*n+b) + 2 * Q (a*n+c) (b*n+d) - Q (c*n+a) (b*n+d) - Q (a*n+c) (d*n+b)
      - G (c*n+a) (d*n+b) - 3 / 2 * T (c*n+a) (d*n+b)) - G (a*n+b) (n*n) - G (n*n) (a*n+b)) * ga Ψ (f a) (f b)
    - (G (n*n) (n*n) + s4 n fun a b c d => Q (a*n+b) (c*n+d) * (4 * ip (f a) (f c) * ip (f b) (f d) - 2 * ip (f a) (f d) * ip (f b) (f c))) ≤
    s4 n fun a b c d => (Q (a*n+b) (c*n+d) + G (c*n+a) (b*n+d) - T (d*n+a) (b*n+c) - T (c*n+a) (b*n+d) / 2) * gb Ψ (f a) (f b) (f c) (f d) := by
  have q (s t) := s4_psd hQ fun a b => create s (f a) (create t (f b) Ψ)
  --> q : ∀ (s t : ℕ), 0 ≤ s4 n fun a b c d => Q (a * n + b) (c * n + d) * ⟪(create s (f a)) ((create t (f b)) Ψ), (create s (f c)) ((create t (f d)) Ψ)⟫
  have t (s t) := s4_psd hT fun a b => ex s t (f a) (f b) Ψ
  --> t : ∀ (s t : ℕ), 0 ≤ s4 n fun a b c d => T (a * n + b) (c * n + d) * ⟪ex s t (f a) (f b) Ψ, ex s t (f c) (f d) Ψ⟫
  have t2 := s4_psd hT fun a b => ex 0 0 (f a) (f b) Ψ - ex 1 1 (f a) (f b) Ψ
  --> t2 : 0 ≤ s4 n fun a b c d => T (a * n + b) (c * n + d) * ⟪ex 0 0 (f a) (f b) Ψ - ex 1 1 (f a) (f b) Ψ, ex 0 0 (f c) (f d) Ψ - ex 1 1 (f c) (f d) Ψ⟫
  have g : 0 ≤ (s4 n fun a b c d => G (a*n+b) (c*n+d) * ⟪ee (f a) (f b) Ψ, ee (f c) (f d) Ψ⟫) +
      ∑ a ∈ range n, ∑ b ∈ range n, (G (a*n+b) (n*n) + G (n*n) (a*n+b)) * ga Ψ (f a) (f b) + G (n*n) (n*n) := by
    refine (sum_inner_nonneg hG fun p => if p = n * n then Ψ else ee (f (p / n)) (f (p % n)) Ψ).trans (le_of_eq ?_)
    --> ⊢ ∑ i ∈ range (n * n + 1), ∑ j ∈ range (n * n + 1), G i j * ⟪if i = n * n then Ψ else ee (f (i / n)) (f (i % n)) Ψ, if j = n * n then Ψ else ee (f (j / n)) (f (j % n)) Ψ⟫ = …
    rw [← s4_flat, ← sum_range_div_mod n n]
    --> ⊢ … = ∑ p ∈ range (n * n), ∑ q ∈ range (n * n), G p q * ⟪ee (f (p / n)) (f (p % n)) Ψ, ee (f (q / n)) (f (q % n)) Ψ⟫ + ∑ p ∈ range (n * n), (G (p / n * n + p % n) (n * n) + G (n * n) (p / n * n + p % n)) * ga Ψ (f (p / n)) (f (p % n)) + G (n * n) (n * n)
    simp only [sum_range_succ, if_true, h1, mul_one, ← add_assoc, ← sum_add_distrib, Nat.div_add_mod']
    congr 1; refine sum_congr rfl fun p hp => ?_
    --> p : ℕ;  hp : p ∈ range (n * n)
    --> ⊢ ∑ j ∈ range (n * n), G p j * ⟪if p = n * n then Ψ else ee (f (p / n)) (f (p % n)) Ψ, …⟫ + G p (n * n) * ⟪if p = n * n then Ψ else ee (f (p / n)) (f (p % n)) Ψ, Ψ⟫ + G (n * n) p * ⟪Ψ, if p = n * n then Ψ else ee (f (p / n)) (f (p % n)) Ψ⟫ = … + (G p (n * n) + G (n * n) p) * ga Ψ (f (p / n)) (f (p % n))
    rw [if_neg (mem_range.1 hp).ne, sum_congr rfl fun q hq => by rw [if_neg (mem_range.1 hq).ne], icomm _ Ψ, iee]; /-> ⊢ … + G p (n * n) * ga Ψ (f (p / n)) (f (p % n)) + G (n * n) p * ga Ψ (f (p / n)) (f (p % n)) = ∑ q ∈ range (n * n), G p q * ⟪ee (f (p / n)) (f (p % n)) Ψ, ee (f (q / n)) (f (q % n)) Ψ⟫ + … -/ ring
  have p1 (F) : s4 n F = s4 n fun a b c d => F c a d b := (s12 _).trans ((s34 _).trans (s23 _))
  have p2 (F) : s4 n F = s4 n fun a b c d => F c a b d := (s12 _).trans (s23 _)
  have p3 (F) : s4 n F = s4 n fun a b c d => F a c d b := (s34 _).trans (s23 _)
  have p4 (F) : s4 n F = s4 n fun a b c d => F d a b c := (p2 _).trans (s34 _)
  have e1 := p1 fun a b c d => (2 * Q (a*n+b) (c*n+d) - G (a*n+b) (c*n+d) - 3 / 2 * T (a*n+b) (c*n+d)) * ip (f a) (f c) * ga Ψ (f b) (f d)
  --> e1 : (s4 n fun a b c d => (2 * Q (a * n + b) (c * n + d) - G (a * n + b) (c * n + d) - 3 / 2 * T (a * n + b) (c * n + d)) * ip (f a) (f c) * ga Ψ (f b) (f d)) = s4 n fun a b c d => (2 * Q (c * n + a) (d * n + b) - G (c * n + a) (d * n + b) - 3 / 2 * T (c * n + a) (d * n + b)) * ip (f c) (f d) * ga Ψ (f a) (f b)
  have e2 := s23 (n := n) fun a b c d => 2 * Q (a*n+b) (c*n+d) * ip (f b) (f d) * ga Ψ (f a) (f c)
  --> e2 : (s4 n fun a b c d => 2 * Q (a * n + b) (c * n + d) * ip (f b) (f d) * ga Ψ (f a) (f c)) = s4 n fun a b c d => 2 * Q (a * n + c) (b * n + d) * ip (f c) (f d) * ga Ψ (f a) (f b)
  have e3 := p2 fun a b c d => -Q (a*n+b) (c*n+d) * ip (f a) (f d) * ga Ψ (f b) (f c) - (G (a*n+b) (c*n+d) - T (a*n+b) (c*n+d) / 2) * gb Ψ (f b) (f c) (f a) (f d)
  --> e3 : (s4 n fun a b c d => -Q (a * n + b) (c * n + d) * ip (f a) (f d) * ga Ψ (f b) (f c) - (G (a * n + b) (c * n + d) - T (a * n + b) (c * n + d) / 2) * gb Ψ (f b) (f c) (f a) (f d)) = s4 n fun a b c d => -Q (c * n + a) (b * n + d) * ip (f c) (f d) * ga Ψ (f a) (f b) - (G (c * n + a) (b * n + d) - T (c * n + a) (b * n + d) / 2) * gb Ψ (f a) (f b) (f c) (f d)
  have e4 := p3 fun a b c d => -Q (a*n+b) (c*n+d) * ip (f b) (f c) * ga Ψ (f a) (f d)
  --> e4 : (s4 n fun a b c d => -Q (a * n + b) (c * n + d) * ip (f b) (f c) * ga Ψ (f a) (f d)) = s4 n fun a b c d => -Q (a * n + c) (d * n + b) * ip (f c) (f d) * ga Ψ (f a) (f b)
  have e5 := p4 fun a b c d => T (a*n+b) (c*n+d) * gb Ψ (f b) (f c) (f d) (f a)
  --> e5 : (s4 n fun a b c d => T (a * n + b) (c * n + d) * gb Ψ (f b) (f c) (f d) (f a)) = s4 n fun a b c d => T (d * n + a) (b * n + c) * gb Ψ (f a) (f b) (f c) (f d)
  simp only [sub_sub _ (G _ (n * n)), sub_mul (∑ _ ∈ _, _), sum_sub_distrib, sum_mul]
  have Z := add_nonneg (add_nonneg (add_nonneg (add_nonneg (q 0 0) (q 0 1)) (add_nonneg (q 1 0) (q 1 1))) (add_nonneg (t 0 1) (t 1 0))) (div_nonneg t2 zero_le_two)
  have E := congrArg₂ (· + ·) e1 (congrArg₂ (· + ·) e2 (congrArg₂ (· + ·) e3 (congrArg₂ (· + ·) e4 e5)))
  have key {A B C D X Y Z L R : ℝ} (g : 0 ≤ Y + B + C) (z : 0 ≤ Z) (e : L = R) (h : A + Y + Z + L = D + X + R) : A - B - (C + D) ≤ X := by linarith
  refine key g Z E ?_
  simp only [s4, sum_div, ← sum_add_distrib]
  refine sum_congr rfl fun a _ => sum_congr rfl fun b _ => sum_congr rfl fun c _ => sum_congr rfl fun d _ => ?_
  --> a : ℕ;  x✝³ : a ∈ range n;  b : ℕ;  x✝² : b ∈ range n;  c : ℕ;  x✝¹ : c ∈ range n;  d : ℕ
  --> x✝ : d ∈ range n  ⊢ (long)
  have := qq h1 (hf a) (hf b) (hf c) (hf d)
  --> this : ∑ s ∈ range 2, ∑ t ∈ range 2, ⟪(create s (f a)) ((create t (f b)) Ψ), (create s (f c)) ((create t (f d)) Ψ)⟫ = gb Ψ (f a) (f b) (f c) (f d) + (4 * ip (f a) (f c) * ip (f b) (f d) - 2 * ip (f a) (f d) * ip (f b) (f c)) - 2 * ip (f a) (f c) * ga Ψ (f b) (f d) - 2 * ip (f b) (f d) * ga Ψ (f a) (f c) + ip (f a) (f d) * ga Ψ (f b) (f c) + ip (f b) (f c) * ga Ψ (f a) (f d)
  --> ⊢ (long)
  simp only [sum_range_succ, sum_range_zero] at this
  --> this : 0 + (0 + ⟪(create 0 (f a)) ((create 0 (f b)) Ψ), (create 0 (f c)) ((create 0 (f d)) Ψ)⟫ + ⟪(create 0 (f a)) ((create 1 (f b)) Ψ), (create 0 (f c)) ((create 1 (f d)) Ψ)⟫) + (0 + ⟪(create 1 (f a)) ((create 0 (f b)) Ψ), (create 1 (f c)) ((create 0 (f d)) Ψ)⟫ + ⟪(create 1 (f a)) ((create 1 (f b)) Ψ), (create 1 (f c)) ((create 1 (f d)) Ψ)⟫) = …
  --> ⊢ (long)
  linear_combination Q (a*n+b) (c*n+d) * this + G (a*n+b) (c*n+d) * eee (Ψ := Ψ) (b := f b) (d := f d) (hf a) (hf c) + T (a*n+b) (c*n+d) * trip (Ψ := Ψ) (b := f b) (d := f d) (hf a) (hf c)
end AD
end
end

-- Module Win
def Win.Facts : Prop :=
  (∀ «l» : ℕ, «l» < (Numerics.«WN») → ((∀ «i» : ℕ, «i» < (Numerics.«Wm» «l») → ((Numerics.«Wi» «l» «i») < (Numerics.«BN»))) ∧ ((∀ «i» : ℕ, «i» < (Numerics.«Wn» «l») → (((Numerics.«Wj» «l» «i») < (Numerics.«BN»)) ∧ ((Numerics.«CA» ((270 : ℕ) + «l»)) < ((2 : ℝ) * (Numerics.«BA» (Numerics.«Wj» «l» «i»)))))) ∧ ((∑ «k» ∈ Finset.range (Numerics.«WK»), (Real.exp (Numerics.«Wpl» «l» «k»))) ≤ (1 : ℝ))))) ∧
  True
section
noncomputable section
namespace AD
open QM Real Finset Numerics
def wv (l s k : ℕ) : Fn := cb (Wm l) (Wv l s k) fun i => ph (Wi l i)
def wu (l s k : ℕ) : Fn := cb (Wn l) (Wu l s k) fun i => ph (Wj l i)
@[fun_prop] lemma twv (l s k) : Trial (wv l s k) := tcb fun _ => tph _
lemma twu (l s k) : Trial (wu l s k) := tcb fun _ => tph _
def wt (B : Fn → Fn → ℝ) (l s k : ℕ) := Wsg l s * B (wv l s k) (fun y => cg (270 + l) y * wv l (1 - s) k y) + ∑ j ∈ range WK, WC l s k j * B (wv l s k) (wv l s j)
lemma wo (l s k j) : WO l s k j = ip (wv l s k) (wv l s j) := by
  rw [wv, wv, ip2 (fun _ => tph _) fun _ => tph _]; simp only [ss]; /-> ⊢ WO l s k j = dt (Wm l) (Wv l s k) fun i => dt (Wm l) (Wv l s j) fun j => SS (Wi l i) (Wi l j) -/ rfl
lemma cg_le (j y) : |cg j y| ≤ 1 := (abs_of_pos (gs_pos _)).trans_le (gs_le (cap _) _)
lemma win_many (H : Win.Facts) {l} (hl : l < WN) (Ψ : Fock) : ∑ s ∈ range 2, ∑ k ∈ range WK, wt (ga Ψ) l s k ≤ Wt l / 2 * inner ℝ (nn (cg (270 + l)) (wc l) Ψ) (nn (cg (270 + l)) (wc l) Ψ) := by
  have := mul_le_mul_of_nonneg_left (rpa (Ψ := Ψ) (wc l) (tcg (270 + l)).rapid.measurable (cg_le _) (twv l 0) (twv l 1) (exp_pos (Wel l)) (fun k => exp_pos (Wpl l k)) (H.1 l hl).2.2) (show 0 ≤ Wt l from (exp_pos _).le)
  refine le_trans (le_of_eq ?_) (this.trans (le_of_eq (by ring)))
  --> ⊢ … = Wt l * ∑ k ∈ range WK, (((ga Ψ (wv l 1 k) fun y => cg (270 + l) y * wv l 0 k y) - ga Ψ (wv l 0 k) fun y => cg (270 + l) y * wv l 1 k y) - (1 + rexp (Wel l)) / 2 * ∑ j ∈ range WK, (ip (wv l 1 k) (wv l 1 j) * ga Ψ (wv l 0 k) (wv l 0 j) - ip (wv l 0 k) (wv l 0 j) * ga Ψ (wv l 1 k) (wv l 1 j)) - (2 + rexp (Wel l) + 1 / rexp (Wel l)) * (ip (wv l 0 k) (wv l 0 k) * ga Ψ (wv l 1 k) (wv l 1 k) / rexp (Wpl l k)))
  rw [sum_comm, mul_sum]; refine sum_congr rfl fun k hk => ?_
  --> k : ℕ;  hk : k ∈ range WK  ⊢ ∑ x ∈ range 2, wt (ga Ψ) l x k = Wt l * …
  simp only [sum_range_succ, sum_range_zero, wt, WC, wo, mul_assoc, ← mul_sum, sub_mul, sum_sub_distrib, ite_mul, zero_mul, sum_ite_eq, if_pos hk, Nat.sub_zero, Nat.sub_self]
  simp only [Wsg, if_true, one_ne_zero, if_false]; push_cast; ring
def bu (u f g : Fn) := ip f u * ip g u
lemma win_one (H : Win.Facts) {l} (hl : l < WN) (s) (c : Sq) {w u : Fn} (hw : Trial w) (e : u = fun x => cb BN c ph x + w x) :
    ∑ k ∈ range WK, dt BN (fun a => ip (ph a) u) (WD · l s k) * (dt BN (fun a => ip (ph a) u) (WY · l s k) + dt BN c (WZ · l s k)) - 1 / exp (Wal l s) / 2 * wp (cg (270 + l)) w w ≤ ∑ k ∈ range WK, wt (bu u) l s k := by
  obtain ⟨h1, h2, -⟩ := H.1 l hl
  --> h1 : ∀ i < Wm l, Wi l i < BN;  h2 : ∀ i < Wn l, Wj l i < BN ∧ CA (270 + l) < 2 * BA (Wj l i)
  have ts : Trial (cb BN c ph) := tcb tph
  have tu : Trial u := by rw [e]; /-> ⊢ Trial fun x => cb BN c ph x + w x -/ fun_prop
  have wg : Weight (cg (270 + l)) := by have := tcg (270 + l); /-> this : Trial (cg (270 + l)) -/ fun_prop
  have d (k) : dt BN (fun a => ip (ph a) u) (WD · l s k) = ip (wv l s k) u := (dt_scat h1).trans (cb_ip tu fun _ => tph _).symm
  have d' (k) : dt BN (fun a => ip (ph a) u) (fun a => ∑ i ∈ range (Wn l), if Wj l i = a then Wu l (1 - s) k i else 0) = ip (wu l (1 - s) k) u :=
    (dt_scat fun i hi => (h2 i hi).1).trans (cb_ip tu fun _ => tph _).symm
  simp only [WY, WZ, dt_sub, dt_add, dt_mul, d']
  --> ⊢ ∑ x ∈ range WK, (dt BN (fun a => ip (ph a) u) fun x_1 => WD x_1 l s x) * (((Wsg l s * ip (wu l (1 - s) x) u + dt BN (fun a => ip (ph a) u) fun i => ∑ j ∈ range WK, WC l s x j * WD i l s j) - dt BN (fun a => ip (ph a) u) fun i => ∑ j ∈ range WK, WE l s x j * WD i l s j) + Wsg l s * (dt BN c (WA l (1 - s) x) - dt BN c (WB l (1 - s) x))) - … ≤ ∑ k ∈ range WK, wt (bu u) l s k
  simp only [dt_sum, dt_mul, d, wt, bu, WE]
  --> ⊢ ∑ x ∈ range WK, ip (wv l s x) u * (Wsg l s * ip (wu l (1 - s) x) u + ∑ x_1 ∈ range WK, WC l s x x_1 * ip (wv l s x_1) u - ∑ x_1 ∈ range WK, rexp (Wal l s) * Wsg l s ^ 2 / 2 * WR l (1 - s) x x_1 * ip (wv l s x_1) u + …) - … ≤ ∑ k ∈ range WK, (Wsg l s * (ip (wv l s k) u * ip (fun y => cg (270 + l) y * wv l (1 - s) k y) u) + ∑ j ∈ range WK, WC l s k j * (ip (wv l s k) u * ip (wv l s j) u))
  generalize 1 - s = t
  --> t : ℕ
  --> ⊢ ∑ x ∈ range WK, ip (wv l s x) u * (Wsg l s * ip (wu l t x) u + … - ∑ x_1 ∈ range WK, rexp (Wal l s) * Wsg l s ^ 2 / 2 * WR l t x x_1 * ip (wv l s x_1) u + Wsg l s * (dt BN c (WA l t x) - dt BN c (WB l t x))) - … ≤ ∑ k ∈ range WK, (Wsg l s * (ip (wv l s k) u * ip (fun y => cg (270 + l) y * wv l t k y) u) + …)
  have tv := twv l t; have tf := twu l t
  --> tv : ∀ (k : ℕ), Trial (wv l t k);  tf : ∀ (k : ℕ), Trial (wu l t k)
  have A (k a) : WA l t k a = wp (cg (270 + l)) (ph a) (wv l t k) := by
    rw [wv, wp_cb wg (tph a) fun _ => tph _]
    --> ⊢ WA l t k a = dt (Wm l) (Wv l t k) fun i => wp (cg (270 + l)) (ph a) (ph (Wi l i))
    exact dt_congr fun i hi => (if_pos hi).trans (tri _ (add_pos (cap _) (add_pos (bap _) (bap _)))).2.symm
  have B (k a) : WB l t k a = ip (ph a) (wu l t k) := by rw [wu, ip_cb (tph a) fun _ => tph _]; simp only [ss]; /-> ⊢ WB l t k a = dt (Wn l) (Wu l t k) fun i => SS a (Wj l i) -/ rfl
  have P (k n) : HI (fun x => gs (-CA (270 + l)) (pt (CX (270 + l))) x * (wu l t k x * wu l t n x)) (dt (Wn l) (Wu l t k) fun i => dt (Wn l) (Wu l t n) (WP l i)) :=
    HI.cb fun i hi j hj => by
      --> k n i : ℕ;  hi : i < Wn l;  j : ℕ;  hj : j < Wn l
      --> ⊢ HI (fun x => gs (-CA (270 + l)) (pt (CX (270 + l))) x * (ph (Wj l i) x * ph (Wj l j) x)) (WP l i j)
      have p : 0 < -CA (270 + l) + (BA (Wj l i) + BA (Wj l j)) := by linarith [(h2 i hi).2, (h2 j hj).2]
      exact (tri _ p).cg (fun _ => rfl) (sy (WPf l) i j (if_pos ⟨hi, hj⟩) ((if_pos ⟨hj, hi⟩).trans (tri_comm _ p)))
  have R := resid (-Wsg l s) wg (tcb (n := WK) (v := fun k => ip (wv l s k) u) tv) (tcb (n := WK) (v := fun k => ip (wv l s k) u) tf) hw (exp_pos (Wal l s))
    (.of_forall fun x => ⟨(gs_pos _).le, by simp [cg, gs, ← exp_add]⟩) (HI.cb fun k _ n _ => P k n)
  rw [wp2 wg tv tv, ip2 tv tf, cb_wp wg hw tv, cb_ip hw tf] at R
  have r (k n) : WR l t k n = wp (cg (270 + l)) (wv l t k) (wv l t n) - 2 * ip (wv l t k) (wu l t n) + dt (Wn l) (Wu l t k) fun i => dt (Wn l) (Wu l t n) (WP l i) := by
    simp only [WR, A, B]; congr 2; /-> ⊢ ∑ x ∈ range (Wm l), Wv l t k x * wp (cg (270 + l)) (ph (Wi l x)) (wv l t n) = … -/ exacts [(cb_wp wg (tv n) fun _ => tph _).symm, congrArg _ (cb_ip (tf n) fun _ => tph _).symm]
  have e1 (k) : ip (fun y => cg (270 + l) y * wv l t k y) u = dt BN c (WA l t k) + wp (cg (270 + l)) (wv l t k) w := by
    rw [funext (A k), ← cb_wp wg (tv k) tph, wp_comm, ← wp_add wg ts hw (tv k), e]; /-> ⊢ (ip … fun x => cb BN c ph x + w x) = wp (cg (270 + l)) (wv l t k) fun x => cb BN c ph x + w x -/ simp only [ip, wp, mul_assoc]
  have e2 (k) : ip (wu l t k) u = dt BN c (WB l t k) + ip (wu l t k) w := by rw [funext (B k), ← cb_ip (tf k) tph, e, ip_add ts hw (tf k), ip_comm]
  have z (x : Sq) : ∑ j ∈ range WK, x j * ip (wv l s j) u = dt WK (fun j => ip (wv l s j) u) x := dt_comm
  simp only [e1, e2, mul_left_comm (WC _ _ _ _), ← mul_sum, mul_left_comm (Wsg l s), ← mul_add]
  --> ⊢ ∑ x ∈ range WK, ip (wv l s x) u * (Wsg l s * (dt BN c (WB l t x) + ip (wu l t x) w) + … - … + …) - … ≤ ∑ x ∈ range WK, ip (wv l s x) u * (Wsg l s * (dt BN c (WA l t x) + wp (cg (270 + l)) (wv l t x) w) + ∑ i ∈ range WK, WC l s x i * ip (wv l s i) u)
  simp only [z]; rw [dt_def, dt_def]
  --> ⊢ (dt WK (fun x => ip (wv l s x) u) fun x => (… + dt WK (fun j => ip (wv l s j) u) (WC l s x) - dt WK (fun j => ip (wv l s j) u) fun j => rexp (Wal l s) * Wsg l s ^ 2 / 2 * WR l t x j) + …) - … ≤ dt WK (fun x => ip (wv l s x) u) fun x => … + dt WK (fun j => ip (wv l s j) u) (WC l s x)
  simp only [r, dt_add, dt_sub, dt_mul]
  linear_combination R / 2
def wall (B : Fn → Fn → ℝ) := ∑ l ∈ range WN, ∑ s ∈ range 2, ∑ k ∈ range WK, wt B l s k
lemma win_all (H : Win.Facts) (c : Sq) {w u : Fn} (hw : Trial w) (e : u = fun x => cb BN c ph x + w x) :
    bl BN WMM (fun a => ip (ph a) u) (fun a => ip (ph a) u) + bl BN WNN (fun a => ip (ph a) u) c - ∑ l ∈ range WN, (∑ s ∈ range 2, 1 / exp (Wal l s) / 2) * wp (cg (270 + l)) w w ≤ wall (bu u) := by
  refine le_trans (le_of_eq ?_) (sum_le_sum fun l hl => sum_le_sum fun s _ => win_one H (mem_range.1 hl) s c hw e)
  --> ⊢ … = ∑ i ∈ range WN, ∑ i_1 ∈ range 2, (∑ k ∈ range WK, (dt BN (fun a => ip (ph a) u) fun x => WD x i i_1 k) * ((dt BN (fun a => ip (ph a) u) fun x => WY x i i_1 k) + dt BN c fun x => WZ x i i_1 k) - 1 / rexp (Wal i i_1) / 2 * wp (cg (270 + i)) w w)
  have z (a l) (F : Mx) : (if WH a l = 0 then 0 else ∑ s ∈ range 2, ∑ k ∈ range WK, WD a l s k * F s k) = ∑ s ∈ range 2, ∑ k ∈ range WK, WD a l s k * F s k :=
    ite_eq_right_iff.2 fun h => (sum_eq_zero fun s hs => sum_eq_zero fun k hk => by
      --> a l : ℕ;  F : Mx;  h : WH a l = 0;  s : ℕ;  hs : s ∈ range 2;  k : ℕ;  hk : k ∈ range WK
      --> ⊢ WD a l s k * F s k = 0
      rw [abs_eq_zero.1 ((sum_eq_zero_iff_of_nonneg fun _ _ => abs_nonneg _).1 ((sum_eq_zero_iff_of_nonneg fun _ _ => by positivity).1 h s hs) k hk), zero_mul]).symm
  unfold WMM WNN
  --> ⊢ (bl BN (fun a b => ∑ l ∈ range WN, if WH a l = 0 then 0 else ∑ s ∈ range 2, ∑ k ∈ range WK, WD a l s k * WY b l s k) (fun a => ip (ph a) u) fun a => ip (ph a) u) + bl BN (fun a b => ∑ l ∈ range WN, if WH a l = 0 then 0 else ∑ s ∈ range 2, ∑ k ∈ range WK, WD a l s k * WZ b l s k) (fun a => ip (ph a) u) c - … = …
  simp only [z]
  --> ⊢ (bl BN (fun a b => ∑ x ∈ range WN, ∑ s ∈ range 2, ∑ k ∈ range WK, WD a x s k * WY b x s k) (fun a => ip (ph a) u) fun a => ip (ph a) u) + bl BN (fun a b => ∑ x ∈ range WN, ∑ s ∈ range 2, ∑ k ∈ range WK, WD a x s k * WZ b x s k) (fun a => ip (ph a) u) c - … = …
  simp only [bl, dt_sum, dt_mul, dt_mulr, mul_add, sum_add_distrib, sum_sub_distrib, sum_mul]
end AD
end
end

-- Module Pair
def Pair.Facts : Prop :=
  (∀ «a» : ℕ, «a» < (10 : ℕ) → (((Numerics.«Ael» «a») < (2 : ℕ)) ∧ (∀ «f» : ℕ, «f» < (Numerics.«AN») → (((Numerics.«Bl» ((«a» * (Numerics.«AN»)) + «f»)) = (Numerics.«Bl» «f»)) ∧ (((Numerics.«Bc» ((«a» * (Numerics.«AN»)) + «f»)) = (Numerics.«Bc» «f»)) ∧ (∀ «i» : ℕ, «i» < … (the rest restates the numerics in Lean)
section
noncomputable section
namespace AD
open QM Real Finset Numerics
lemma lin_gs {p : ℝ} (hp : 0 < p) (P : Space) (k : ℝ) : HI (fun x : Space => exp (-p * ‖x‖ ^ 2 + 2 * inner ℝ P x + k)) (Ms p * exp (‖P‖ ^ 2 / p + k)) := by
  refine HI.cg (f := fun x => gs p (p⁻¹ • P) x * exp (‖P‖ ^ 2 / p + k)) ⟨(tgs hp).integrable.mul_const _, rfl⟩ (fun x => ?_) (by rw [integral_mul_const, gs_int hp])
  --> x : Space  ⊢ rexp (-p * ‖x‖ ^ 2 + 2 * inner ℝ P x + k) = gs p (p⁻¹ • P) x * rexp (‖P‖ ^ 2 / p + k)
  rw [gs, ← exp_add, norm_sub_sq_real, real_inner_smul_right, norm_smul, norm_inv, norm_of_nonneg hp.le, real_inner_comm]; congr 1; field_simp; /-> ⊢ p * (-(p * ‖x‖ ^ 2) + 2 * inner ℝ x P + k) = -(p * (p * ‖x‖ ^ 2 - 2 * inner ℝ x P) + ‖P‖ ^ 2) + (‖P‖ ^ 2 + p * k) -/ ring
def g6 (p q c : ℝ) (P Q : Space) (k : ℝ) (x y : Space) := exp (-p * ‖x‖ ^ 2 - q * ‖y‖ ^ 2 + 2 * c * inner ℝ x y + 2 * inner ℝ P x + 2 * inner ℝ Q y - k)
lemma g6_int {p q c : ℝ} (hp : |c| < p) (hq : |c| < q) (P Q R : Space) (k : ℝ) :
    HI (fun y : Config 2 => g6 p q c P Q k (y 0 - R) (y 1 - R)) (G2 p q c (‖P‖ ^ 2) (‖Q‖ ^ 2) (inner ℝ P Q) k) := by
  have q0 := (abs_nonneg c).trans_lt hq
  --> q0 : 0 < q
  have d0 : 0 < p * q - c * c := by nlinarith [abs_mul_abs_self c, abs_nonneg c]
  have h1 (x) : HI (g6 p q c P Q k x) (Ms q * exp (-((p * q - c * c) / q) * ‖x‖ ^ 2 + 2 * inner ℝ (P + (c / q) • Q) x + (‖Q‖ ^ 2 / q - k))) := by
    refine (lin_gs q0 (Q + c • x) (-p * ‖x‖ ^ 2 + 2 * inner ℝ P x - k)).cg (fun y => ?_) ?_
    --> y : Space
    --> ⊢ g6 p q c P Q k x y = rexp (-q * ‖y‖ ^ 2 + 2 * inner ℝ (Q + c • x) y + (-p * ‖x‖ ^ 2 + 2 * inner ℝ P x - k))
    · rw [g6, inner_add_left, real_inner_smul_left]; congr 1; /-> ⊢ -p * ‖x‖ ^ 2 - q * ‖y‖ ^ 2 + 2 * c * inner ℝ x y + 2 * inner ℝ P x + 2 * inner ℝ Q y - k = -q * ‖y‖ ^ 2 + 2 * (inner ℝ Q y + c * inner ℝ x y) + … -/ ring
    --> ⊢ Ms q * … = Ms q * rexp (‖Q + c • x‖ ^ 2 / q + (-p * ‖x‖ ^ 2 + 2 * inner ℝ P x - k))
    · rw [norm_add_sq_real, inner_add_left, real_inner_smul_left, real_inner_smul_right, norm_smul, mul_pow, Real.norm_eq_abs, sq_abs]; congr 2; field_simp; /-> ⊢ -((p * q - c ^ 2) * ‖x‖ ^ 2) + 2 * (q * inner ℝ P x + c * inner ℝ Q x) + (‖Q‖ ^ 2 - q * k) = ‖Q‖ ^ 2 + c * 2 * inner ℝ Q x + c ^ 2 * ‖x‖ ^ 2 + q * (-(p * ‖x‖ ^ 2) + 2 * inner ℝ P x - k) -/ ring
  have h2 := lin_gs (div_pos d0 q0) (P + (c / q) • Q) (‖Q‖ ^ 2 / q - k)
  --> h2 : HI (fun x => rexp (-((p * q - c * c) / q) * ‖x‖ ^ 2 + 2 * inner ℝ (P + (c / q) • Q) x + (‖Q‖ ^ 2 / q - k))) (Ms ((p * q - c * c) / q) * rexp (‖P + (c / q) • Q‖ ^ 2 / ((p * q - c * c) / q) + (‖Q‖ ^ 2 / q - k)))
  have i : Integrable (fun z : Space × Space => g6 p q c P Q k z.1 z.2) (volume.prod volume) := by
    refine (integrable_prod_iff (Continuous.aestronglyMeasurable (by unfold g6; fun_prop))).2 ⟨.of_forall fun x => (h1 x).1, ?_⟩
    --> ⊢ Integrable (fun x => ∫ (y : Space), ‖g6 p q c P Q k (x, y).1 (x, y).2‖) volume
    have e (x y) : ‖g6 p q c P Q k x y‖ = g6 p q c P Q k x y := abs_exp _
    simp only [e, (h1 _).2]; /-> ⊢ Integrable (fun x => Ms q * rexp (-((p * q - c * c) / q) * ‖x‖ ^ 2 + 2 * inner ℝ (P + (c / q) • Q) x + (‖Q‖ ^ 2 / q - k))) volume -/ exact h2.1.const_mul _
  have m := volume_preserving_finTwoArrow Space
  --> m : MeasurePreserving (⇑MeasurableEquiv.finTwoArrow) volume volume
  refine ⟨((m.integrable_comp_emb (MeasurableEquiv.measurableEmbedding _)).2 i).comp_sub_right fun _ => R, ?_⟩
  --> ⊢ ∫ (x : Config 2), … x = G2 p q c (‖P‖ ^ 2) (‖Q‖ ^ 2) (inner ℝ P Q) k
  refine (integral_sub_right_eq_self (fun y : Config 2 => g6 p q c P Q k (y 0) (y 1)) fun _ => R).trans ((m.integral_comp' fun z => g6 p q c P Q k z.1 z.2).trans ((integral_prod _ i).trans ?_))
  --> ⊢ ∫ (x : Space) (y : Space), g6 p q c P Q k (x, y).1 (x, y).2 = G2 p q c (‖P‖ ^ 2) (‖Q‖ ^ 2) (inner ℝ P Q) k
  simp only [(h1 _).2, integral_const_mul, h2.2, G2]
  --> ⊢ Ms q * (Ms ((p * q - c * c) / q) * rexp (‖P + (c / q) • Q‖ ^ 2 / ((p * q - c * c) / q) + (‖Q‖ ^ 2 / q - k))) = (π / √(p * q - c * c)) ^ 3 * rexp ((q * ‖P‖ ^ 2 + p * ‖Q‖ ^ 2 + 2 * c * inner ℝ P Q) / (p * q - c * c) - k)
  rw [← mul_assoc]; congr 1
  --> ⊢ Ms q * Ms ((p * q - c * c) / q) = (π / √(p * q - c * c)) ^ 3
  · rw [Ms, Ms, ← mul_pow, ← sqrt_mul (by positivity), show π / q * (π / ((p * q - c * c) / q)) = π ^ 2 / (p * q - c * c) by field_simp, sqrt_div (by positivity), sqrt_sq pi_pos.le]
  --> ⊢ rexp (‖P + (c / q) • Q‖ ^ 2 / ((p * q - c * c) / q) + (‖Q‖ ^ 2 / q - k)) = rexp ((q * ‖P‖ ^ 2 + p * ‖Q‖ ^ 2 + 2 * c * inner ℝ P Q) / (p * q - c * c) - k)
  · rw [norm_add_sq_real, real_inner_smul_right, norm_smul, mul_pow, Real.norm_eq_abs, sq_abs]; congr 1
    --> ⊢ (‖P‖ ^ 2 + 2 * (c / q * inner ℝ P Q) + (c / q) ^ 2 * ‖Q‖ ^ 2) / ((p * q - c * c) / q) + (‖Q‖ ^ 2 / q - k) = … - k
    generalize e : p * q - c * c = d at *
    --> d : ℝ;  e : p * q - c * c = d;  d0 : 0 < d
    --> h1 : ∀ (x : Space), HI (g6 p q c P Q k x) (Ms q * rexp (-(d / q) * ‖x‖ ^ 2 + 2 * inner ℝ (P + (c / q) • Q) x + (‖Q‖ ^ 2 / q - k)))
    --> h2 : HI (fun x => rexp (-(d / q) * ‖x‖ ^ 2 + 2 * inner ℝ (P + (c / q) • Q) x + (‖Q‖ ^ 2 / q - k))) (Ms (d / q) * rexp (‖P + (c / q) • Q‖ ^ 2 / (d / q) + (‖Q‖ ^ 2 / q - k)))
    --> ⊢ … / (d / q) + (‖Q‖ ^ 2 / q - k) = … / d - k
    field_simp; rw [← e]; /-> ⊢ q * (‖P‖ ^ 2 * q + 2 * c * inner ℝ P Q) + c ^ 2 * ‖Q‖ ^ 2 + (p * q - c * c) * (‖Q‖ ^ 2 - q * k) = q * (‖P‖ ^ 2 * q + ‖Q‖ ^ 2 * p + 2 * c * inner ℝ P Q - (p * q - c * c) * k) -/ ring
def mid (y : Config 2) : Space := (1 / 2 : ℝ) • (y 0 + y 1)
def pw (g : ℕ) (y : Config 2) := rp 15 ‖y 0 - y 1‖ * (1 + Ct * exp (Bt * ‖mid y - nu g‖ ^ 2))
def ao (g a : ℕ) : Fn := ph (g * AN + a)
def pr (g a i : ℕ) : Fn := gs (BA a) (nu g + pt (Po (Bs a + i)))
lemma in3 (x y : Space) : inner ℝ x y = x 0 * y 0 + x 1 * y 1 + x 2 * y 2 := by simp [PiLp.inner_apply, Fin.sum_univ_three, mul_comm]
lemma pt0 (F) : pt F 0 = F 0 := rfl
lemma pt1 (F) : pt F 1 = F 1 := rfl
lemma pt2 (F) : pt F 2 = F 2 := rfl
lemma ao_eq (H : Pair.Facts) {g a} (hg : g < 10) (ha : a < AN) (x) : ao g a x = dt (Bc a) (fun i => Pc (Bs a + i)) (pr g a · x) := by
  obtain ⟨a1, a2, a3⟩ := (H.1 g hg).2 a ha
  --> a1 : Bl (g * AN + a) = Bl a;  a2 : Bc (g * AN + a) = Bc a
  --> a3 : ∀ i < Bc a, Pc (Bs (g * AN + a) + i) = Pc (Bs a + i) ∧ Pa (Bs (g * AN + a) + i) = g ∧ ∀ k < 3, Po (Bs (g * AN + a) + i) k = Po (Bs a + i) k
  rw [ao, ph, cb, a2]; refine sum_congr rfl fun i hi => ?_
  --> i : ℕ;  hi : i ∈ range (Bc a)
  --> ⊢ Pc (Bs (g * AN + a) + i) * gs (BA (g * AN + a)) (pt (PX (Bs (g * AN + a) + i))) x = (fun i => Pc (Bs a + i)) i * (fun x_1 => pr g a x_1 x) i
  obtain ⟨b1, b2, b3⟩ := a3 i (mem_range.1 hi)
  --> b1 : Pc (Bs (g * AN + a) + i) = Pc (Bs a + i);  b2 : Pa (Bs (g * AN + a) + i) = g
  --> b3 : ∀ k < 3, Po (Bs (g * AN + a) + i) k = Po (Bs a + i) k
  simp only [b1, pr, BA, a1]; congr 2; ext k; /-> k : Fin 3  ⊢ (pt (PX (Bs (g * AN + a) + i))).ofLp k = (nu g + pt (Po (Bs a + i))).ofLp k -/ fin_cases k <;> simp [pt, nu, PX, b2, b3]
lemma g4_comm (p q) : G4 p q = G4 q p := by
  have h (u v t k) : G3 p q u v t k = G3 q p v u t k := by
    simp only [G3]; congr! 4; /-> a✝¹ : x✝¹ ∈ range (RM 15);  a✝ : x✝ ∈ range 2  ⊢ G2 (BA (p / AN) + BA (p % AN) + RB 15 x✝¹ - ↑x✝ * Bt / 4) (BA (q / AN) + BA (q % AN) + RB 15 x✝¹ - ↑x✝ * Bt / 4) (RB 15 x✝¹ + ↑x✝ * Bt / 4) u v t k = G2 (BA (q / AN) + BA (q % AN) + RB 15 x✝¹ - ↑x✝ * Bt / 4) (BA (p / AN) + BA (p % AN) + RB 15 x✝¹ - ↑x✝ * Bt / 4) (RB 15 x✝¹ + ↑x✝ * Bt / 4) v u t k -/ simp only [G2, mul_comm (BA (p / AN) + _ + _ - _) (_ - _), add_comm (_ * u)]
  unfold G4
  simp only [dt_def (x := fun i => Pc (Bs _ + i))]
  conv_lhs => enter [3, i]; rw [dt_swap]; enter [3, r]; rw [dt_swap]
  rw [dt_swap]; refine dt_congr fun r _ => ?_
  --> r : ℕ;  x✝ : r < Bc (q / AN)  ⊢ (long)
  rw [dt_swap]; simp only [h, add_comm (AK p _ _), mul_comm (AV p _ _ _)]
lemma g4_int (H : Pair.Facts) {g p q} (hg : g < 10) (a : p / AN < AN) (b : p % AN < AN) (c : q / AN < AN) (d : q % AN < AN) :
    HI (fun y => pw g y * (ao g (p / AN) (y 0) * ao g (p % AN) (y 0) * (ao g (q / AN) (y 1) * ao g (q % AN) (y 1)))) (G4 p q) := by
  have k {f f' m e : ℕ} (a : f < AN) (b : f' < AN) (hm : m < RM 15) (he : e < 2) : |RB 15 m + e * Bt / 4| < BA f + BA f' + RB 15 m - e * Bt / 4 := by
    have := bap f; have := bap f'
    --> this✝ : 0 < BA f;  this : 0 < BA f'
    obtain ⟨a1, a2⟩ := H.2.1 f a; obtain ⟨b1, b2⟩ := H.2.1 f' b
    --> a1 : Bt / 4 < BA f;  a2 : ∀ m < RM 15, 0 < BA f + RB 15 m;  b1 : Bt / 4 < BA f'
    --> b2 : ∀ m < RM 15, 0 < BA f' + RB 15 m
    have := a2 m hm; have := b2 m hm
    --> this✝ : 0 < BA f + RB 15 m;  this : 0 < BA f' + RB 15 m
    rw [abs_lt]; /-> ⊢ -(BA f + BA f' + RB 15 m - ↑e * Bt / 4) < RB 15 m + ↑e * Bt / 4 ∧ RB 15 m + ↑e * Bt / 4 < … -/ interval_cases e <;> constructor <;> push_cast <;> linarith
  have h (i j r s) : HI (fun y => pw g y * (pr g (p / AN) i (y 0) * pr g (p % AN) j (y 0) * (pr g (q / AN) r (y 1) * pr g (q % AN) s (y 1))))
      (G3 p q (‖pt (AV p i j)‖ ^ 2) (‖pt (AV q r s)‖ ^ 2) (inner ℝ (pt (AV p i j)) (pt (AV q r s))) (AK p i j + AK q r s)) := by
    refine (HI.dt (RD 15) fun m hm => HI.dt (fun e => if e = 0 then 1 else Ct) fun e he => g6_int (k a b hm he) (k c d hm he) (pt (AV p i j)) (pt (AV q r s)) (nu g) (AK p i j + AK q r s)).cg (fun y => ?_) rfl
    --> y : Config 2
    --> ⊢ … = dt (RM 15) (RD 15) fun x => dt 2 (fun e => if e = 0 then 1 else Ct) fun x_1 => g6 (BA (p / AN) + BA (p % AN) + RB 15 x - ↑x_1 * Bt / 4) (BA (q / AN) + BA (q % AN) + RB 15 x - ↑x_1 * Bt / 4) (RB 15 x + ↑x_1 * Bt / 4) (pt (AV p i j)) (pt (AV q r s)) (AK p i j + AK q r s) (y 0 - nu g) (y 1 - nu g)
    rw [pw, rp, sum_mul, sum_mul]; refine sum_congr rfl fun m _ => ?_
    --> m : ℕ;  x✝ : m ∈ range (RM 15)
    --> ⊢ RD 15 m * rexp (-RB 15 m * ‖y 0 - y 1‖ ^ 2) * (1 + Ct * rexp (Bt * ‖mid y - nu g‖ ^ 2)) * … = RD 15 m * (fun x => …) m
    have z {A B C D E F G : ℝ} (h : A * C = D) (h' : A * B * C = E) : F * A * (1 + G * B) * C = F * (0 + 1 * D + G * E) := by rw [← h, ← h']; /-> ⊢ F * A * (1 + G * B) * C = F * (0 + 1 * (A * C) + G * (A * B * C)) -/ ring
    simp only [dt, sum_range_succ, sum_range_zero, if_true, one_ne_zero, if_false]
    apply z <;> (simp only [pr, gs, g6, ← exp_add]; congr 1
                 simp only [nsq, in3, mid, PiLp.sub_apply, PiLp.add_apply, PiLp.smul_apply, smul_eq_mul, pt0, pt1, pt2, AV, AK, sum_range_succ, sum_range_zero]; push_cast; ring)
  refine (HI.dt (n := Bc (p / AN)) (fun i => Pc (Bs (p / AN) + i)) fun i _ => HI.dt (n := Bc (p % AN)) (fun i => Pc (Bs (p % AN) + i)) fun j _ =>
    HI.dt (n := Bc (q / AN)) (fun i => Pc (Bs (q / AN) + i)) fun r _ => HI.dt (n := Bc (q % AN)) (fun i => Pc (Bs (q % AN) + i)) fun s _ => h i j r s).cg (fun y => ?_) ?_
  --> y : Config 2
  --> ⊢ … = dt (Bc (p / AN)) (fun i => Pc (Bs (p / AN) + i)) fun x => dt (Bc (p % AN)) (fun i => Pc (Bs (p % AN) + i)) fun x_1 => dt (Bc (q / AN)) (fun i => Pc (Bs (q / AN) + i)) fun x_2 => dt (Bc (q % AN)) (fun i => Pc (Bs (q % AN) + i)) fun x_3 => pw g y * (pr g (p / AN) x (y 0) * pr g (p % AN) x_1 (y 0) * (pr g (q / AN) x_2 (y 1) * pr g (q % AN) x_3 (y 1)))
  · simp only [dt_mul, dt_mulr, ao_eq H hg a, ao_eq H hg b, ao_eq H hg c, ao_eq H hg d]
  --> ⊢ G4 p q = dt (Bc (p / AN)) (fun i => Pc (Bs (p / AN) + i)) fun i => dt (Bc (p % AN)) (fun i => Pc (Bs (p % AN) + i)) fun j => dt (Bc (q / AN)) (fun i => Pc (Bs (q / AN) + i)) fun r => dt (Bc (q % AN)) (fun i => Pc (Bs (q % AN) + i)) fun s => G3 p q (‖pt (AV p i j)‖ ^ 2) (‖pt (AV q r s)‖ ^ 2) (inner ℝ (pt (AV p i j)) (pt (AV q r s))) (AK p i j + AK q r s)
  · simp only [G4, dt, nsq, in3, pt0, pt1, pt2, sum_range_succ, sum_range_zero, zero_add]
lemma g6_eq (p q) : G6 p q = G4 p q := by
  have h (u v t z : ℝ) : ∑ m ∈ range (RM 15), ∑ e ∈ range 2, G7 p q m e 0 * exp (G7 p q m e 1 * u + G7 p q m e 2 * v + G7 p q m e 3 * t - z) = G3 p q u v t z := by
    simp only [G3, mul_sum]; refine sum_congr rfl fun m _ => sum_congr rfl fun e _ => ?_
    --> m : ℕ;  x✝¹ : m ∈ range (RM 15);  e : ℕ;  x✝ : e ∈ range 2
    --> ⊢ … = RD 15 m * ((if e = 0 then 1 else Ct) * G2 (BA (p / AN) + BA (p % AN) + RB 15 m - ↑e * Bt / 4) (BA (q / AN) + BA (q % AN) + RB 15 m - ↑e * Bt / 4) (RB 15 m + ↑e * Bt / 4) u v t z)
    have k (R C H a b c d : ℝ) : R * C * H * exp (b / d * u + a / d * v + 2 * c / d * t - z) = R * (C * (H * exp ((b * u + a * v + 2 * c * t) / d - z))) := by
      rw [mul_assoc, mul_assoc]; congr 4; /-> ⊢ b / d * u + a / d * v + 2 * c / d * t - z = (b * u + a * v + 2 * c * t) / d - z -/ ring
    exact k _ _ _ _ _ _ _
  simp only [G6, G4, h]
def pf (g p : ℕ) (y : Config 2) := ao g (p / AN) (y 0) * ao g (p % AN) (y 1)
@[fun_prop] lemma tao (g a) : Trial (ao g a) := tph _
lemma gg_int (H : Pair.Facts) {g p q} (hg : g < 10) (hp : p < A2) (hq : q < A2) : HI (fun y => pw g y * (pf g p y * pf g q y)) (GG p q) := by
  have n0 : 0 < AN := Nat.pos_of_mul_pos_left (Nat.zero_lt_of_lt hp)
  have a : p / AN < AN := Nat.div_lt_of_lt_mul hp
  have c : q / AN < AN := Nat.div_lt_of_lt_mul hq
  have b := Nat.mod_lt p n0; have d := Nat.mod_lt q n0
  --> b : p % AN < AN;  d : q % AN < AN
  unfold GG pf
  --> ⊢ HI (fun y => pw g y * (ao g (p / AN) (y 0) * ao g (p % AN) (y 1) * (ao g (q / AN) (y 0) * ao g (q % AN) (y 1)))) (G5 (max (p / AN) (q / AN) * AN + min (p / AN) (q / AN)) (max (p % AN) (q % AN) * AN + min (p % AN) (q % AN)))
  generalize p / AN = i, p % AN = j, q / AN = k, q % AN = l at *
  --> i j k l : ℕ;  a : i < AN;  c : k < AN;  b : j < AN;  d : l < AN
  --> ⊢ HI (fun y => pw g y * (ao g i (y 0) * ao g j (y 1) * (ao g k (y 0) * ao g l (y 1)))) (G5 (max i k * AN + min i k) (max j l * AN + min j l))
  have m1 : min i k < AN := by omega
  have m2 : min j l < AN := by omega
  have e := g4_int H hg (p := max i k * AN + min i k) (q := max j l * AN + min j l)
  --> e : (max i k * AN + min i k) / AN < AN → (max i k * AN + min i k) % AN < AN → (max j l * AN + min j l) / AN < AN → (max j l * AN + min j l) % AN < AN → HI (fun y => pw g y * (ao g ((max i k * AN + min i k) / AN) (y 0) * ao g ((max i k * AN + min i k) % AN) (y 0) * (ao g ((max j l * AN + min j l) / AN) (y 1) * ao g ((max j l * AN + min j l) % AN) (y 1)))) (G4 (max i k * AN + min i k) (max j l * AN + min j l))
  simp only [dv m1, md m1, dv m2, md m2] at e
  --> e : max i k < AN → min i k < AN → max j l < AN → min j l < AN → HI (fun y => pw g y * (ao g (max i k) (y 0) * ao g (min i k) (y 0) * (ao g (max j l) (y 1) * ao g (min j l) (y 1)))) …
  refine (e (by omega) m1 (by omega) m2).cg (fun y => ?_) (sy G5f _ _ ((if_pos ?_).trans (g6_eq _ _)) ((if_pos ?_).trans ((g6_eq _ _).trans (g4_comm _ _))))
  --> y : Config 2
  --> ⊢ … = pw g y * (ao g (max i k) (y 0) * ao g (min i k) (y 0) * (ao g (max j l) (y 1) * ao g (min j l) (y 1)))
  · rw [fn_max_mul_fn_min (ao g · (y 0)), fn_max_mul_fn_min (ao g · (y 1))]; /-> ⊢ … = pw g y * (ao g i (y 0) * ao g k (y 0) * (ao g j (y 1) * ao g l (y 1))) -/ ring
  --> ⊢ (max i k * AN + min i k) % AN ≤ (max i k * AN + min i k) / AN ∧ (max j l * AN + min j l) % AN ≤ (max j l * AN + min j l) / AN
  all_goals simp only [dv m1, md m1, dv m2, md m2]; omega
def ww (g : ℕ) (y : Config 2) := th g (mid y) * ru 15 ‖y 0 - y 1‖
@[fun_prop] lemma sth {N} (g) (i j : Fin N) : Slow fun y : Config N => th g ((1 / 2 : ℝ) • (y i + y j)) := by
  refine ⟨by unfold th; fun_prop, 1, 0, fun x => ?_⟩
  --> x : Config N  ⊢ |th g ((1 / 2) • (x i + x j))| ≤ 1 * (1 + ‖x‖) ^ 0
  have := ctp
  --> this : 0 < Ct
  rw [abs_of_pos (th_pos _ _), th, pow_zero, mul_one, div_le_one (by positivity)]; /-> ⊢ 1 ≤ 1 + Ct * rexp (Bt * ‖(1 / 2) • (x i + x j) - nu g‖ ^ 2) -/ exact le_add_of_nonneg_right (by positivity)
lemma wru {N} {i j : Fin N} (h : i ≠ j) : Weight fun y : Config N => ru 15 ‖y i - y j‖ := by unfold ru; /-> ⊢ Weight fun y => ∑ k ∈ range 3, RQ 15 k * (1 / ‖y i - y j‖ - softCoulomb √(RV 15 k) ‖y i - y j‖) -/ fun_prop (disch := assumption)
lemma www {N} (g) {i j : Fin N} (h : i ≠ j) : Weight fun y : Config N => ww g ![y i, y j] := by
  have a := sth g i j; have b := wru h
  --> a : Slow fun y => th g ((1 / 2) • (y i + y j));  b : Weight fun y => ru 15 ‖y i - y j‖
  have k {f g : Config N → ℝ} (a : Slow f) (b : Weight g) : Weight fun y => f y * g y := by fun_prop
  exact k a b
lemma az (H : Pair.Facts) {a b} : AZ a b = bl A2 GG (AL a) (AL b) := by
  have e (a b) : AZf a b = bl A2 GG (AL a) (AL b) := by simp only [AZf, GLm, mz]; /-> ⊢ ∑ x ∈ range A2, AL a x * ∑ x_1 ∈ range A2, AL b x_1 * GG x x_1 = bl A2 GG (AL a) (AL b) -/ rfl
  refine sy AZf _ _ (e _ _) ((e _ _).trans (dt_swap.trans ?_))
  --> ⊢ (dt A2 (AL a) fun j => dt A2 (AL b) fun i => GG i j) = bl A2 GG (AL a) (AL b)
  refine dt_congr fun i _ => dt_congr fun j _ => ?_
  --> i : ℕ;  x✝¹ : i < A2;  j : ℕ;  x✝ : j < A2  ⊢ GG j i = GG i j
  unfold GG; /-> ⊢ G5 (max (j / AN) (i / AN) * AN + min (j / AN) (i / AN)) (max (j % AN) (i % AN) * AN + min (j % AN) (i % AN)) = G5 (max (i / AN) (j / AN) * AN + min (i / AN) (j / AN)) (max (i % AN) (j % AN) * AN + min (i % AN) (j % AN)) -/ rw [max_comm (j / AN), min_comm (j / AN), max_comm (j % AN), min_comm (j % AN)]
lemma two_body (R : Rad.Facts) (H : Pair.Facts) {g} (hg : g < 10) {u : Config 2 → ℝ} (hu : Test u) :
    quad A2 (fun p q => AX (Ael g) (p / AN) (p % AN) (q / AN) (q % AN)) (fun p => ∫ y, pf g p y * u y) * 2 ≤ ∫ y, ww g y * u y ^ 2 := by
  have hw : Weight (ww g) := www g (show (0 : Fin 2) ≠ 1 by decide)
  have D : Du A2 GG (fun p => ∫ y, pf g p y * u y) (∫ y, ww g y * u y ^ 2) := fun c => by
    --> c : Sq
    --> ⊢ (2 * dt A2 c fun p => ∫ (y : Config 2), pf g p y * u y) - bl A2 GG c c ≤ ∫ (y : Config 2), ww g y * u y ^ 2
    have a := HI.dt c fun p hp => HI.dt c fun q hq => gg_int H hg hp hq
    --> a : HI (fun x => dt A2 c fun x_1 => dt A2 c fun x_2 => pw g x * (pf g x_1 x * pf g x_2 x)) (dt A2 c fun p => dt A2 c fun q => GG p q)
    have b := int_dt (n := A2) (v := c) (F := fun p y => pf g p y * u y) fun p _ => by
      --> p : ℕ;  x✝ : p < A2  ⊢ Integrable (fun y => pf g p y * u y) volume
      have := (tao g (p / AN)).continuous; have := (tao g (p % AN)).continuous
      --> this✝ : Continuous (ao g (p / AN));  this : Continuous (ao g (p % AN))
      exact hu.integrable_mul (by unfold pf; /-> ⊢ Continuous fun y => ao g (p / AN) (y 0) * ao g (p % AN) (y 1) -/ fun_prop)
    --> b : Integrable (fun x => dt A2 c fun x_1 => pf g x_1 x * u x) volume ∧ (∫ (x : Config 2), dt A2 c fun x_1 => pf g x_1 x * u x) = dt A2 c fun i => ∫ (x : Config 2), pf g i x * u x
    rw [← b.2, bl, ← a.2, ← integral_const_mul, ← integral_sub (b.1.const_mul _) a.1]
    --> ⊢ (∫ (a : Config 2), (2 * dt A2 c fun x => pf g x a * u a) - dt A2 c fun x => dt A2 c fun x_1 => pw g a * (pf g x a * pf g x_1 a)) ≤ ∫ (y : Config 2), ww g y * u y ^ 2
    refine integral_mono_ae ((b.1.const_mul _).sub a.1) (by fun_prop) (ae_distinct.mono fun y h => ?_)
    --> y : Config 2;  h : ∀ (i j : Fin 2), i ≠ j → y i ≠ y j
    --> ⊢ (fun a => …) y ≤ (fun y => ww g y * u y ^ 2) y
    have r := norm_sub_pos_iff.2 (h 0 1 (by decide))
    --> r : 0 < ‖y 0 - y 1‖
    have c0 := ctp
    --> c0 : 0 < Ct
    have := amgm (U := ww g y) (P := pw g y) (v := 0) (f := dt A2 c (pf g · y)) (w := -u y) (mul_nonneg (th_pos _ _).le (ru_nn r))
      ((ru_rp R (g := 15) (by omega) r).trans (le_of_eq (by unfold ww pw th; field_simp))) one_pos
    --> this : 2 * (ww g y * (0 * -u y) - (dt A2 c fun x => pf g x y) * -u y) ≤ 1 * (ww g y * (0 * 0) - 2 * (0 * dt A2 c fun x => pf g x y) + pw g y * ((dt A2 c fun x => pf g x y) * dt A2 c fun x => pf g x y)) + ww g y * (-u y * -u y) / 1
    simp only [dt_mul, dt_mulr]; /-> ⊢ 2 * ((dt A2 c fun i => pf g i y) * u y) - pw g y * ((dt A2 c fun i => pf g i y) * dt A2 c fun i => pf g i y) ≤ ww g y * u y ^ 2 -/ linarith
  refine le_trans ?_ (D.fac (L := AL) (by simpa [az H] using H.2.2.1))
  --> ⊢ … ≤ ∑ i ∈ range A2, (dt A2 (AL i) fun p => ∫ (y : Config 2), pf g p y * u y) ^ 2
  rw [← bl_sq, ← le_div_iff₀ two_pos]
  --> ⊢ … ≤ (bl A2 (fun a b => ∑ k ∈ range A2, AL k a * AL k b) (fun p => ∫ (y : Config 2), pf g p y * u y) …) / 2
  refine (quad_le (H.2.2.2.1 _ (H.1 g hg).1).2.2.2 _).trans (le_of_eq ?_)
  --> ⊢ (quad A2 (fun i j => AY i j / 2) …) = …
  have e (p q) : AY p q = ∑ k ∈ range A2, AL k p * AL k q := sy AYf _ _ (by simp only [AYf, mz, ALt]) (by simp only [AYf, mz, ALt, mul_comm])
  simp only [quad_bl, bl, e, dt_div]
lemma atom (R : Rad.Facts) (H : Pair.Facts) {g N up} (hg : g < 10) {ψ : Config N → ℝ} (hψ : Test ψ) (hP : Pauli up ψ) (h1 : inner ℝ (Fock.embed up ψ) (Fock.embed up ψ) = 1) :
    ∑ a ∈ range AN, ∑ b ∈ range AN, AM g a b * ga (Fock.embed up ψ) (ao g a) (ao g b) - AC g ≤ ∑ i, ∑ j ∈ Iio i, ∫ x, ww g ![x i, x j] * ψ x ^ 2 := by
  obtain ⟨q1, q2, q3, -⟩ := H.2.2.2.1 _ (H.1 g hg).1
  --> q1 : psd A2 fun p q => AQ (Ael g) p q;  q2 : psd (A2 + 1) fun p q => AG (Ael g) p q
  --> q3 : psd A2 fun p q => AT (Ael g) p q
  have S := sos (n := AN) h1 q1 q2 q3 (tao g)
  simp only [show ∀ a b, ip (ao g a) (ao g b) = AS g a b from fun _ _ => ss _ _] at S
  refine le_trans S ?_
  --> ⊢ (s4 AN fun a b c d => (AQ (Ael g) (a * AN + b) (c * AN + d) + AG (Ael g) (c * AN + a) (b * AN + d) - AT (Ael g) (d * AN + a) (b * AN + c) - AT (Ael g) (c * AN + a) (b * AN + d) / 2) * gb (Fock.embed up ψ) (ao g a) (ao g b) (ao g c) (ao g d)) ≤ …
  have L (s t) := lift_pairs (I := range A2) (M := fun p q => 2 * AX (Ael g) (p / AN) (p % AN) (q / AN) (q % AN)) (f := fun p => ao g (p / AN)) (g := fun p => ao g (p % AN)) (w := ww g) s t hP hψ
    (www g (show (0 : Fin 2) ≠ 1 by decide)) (fun _ _ => ⟨(tao _ _).rapid, (tao _ _).rapid⟩) fun u hu _ => le_trans (le_of_eq (by simp only [quad, pf, sum_mul]; congr! 2; ring)) (two_body R H hg hu)
  --> L : ∀ (s t : ℕ), ∑ a ∈ range A2, ∑ b ∈ range A2, 2 * AX (Ael g) (a / AN) (a % AN) (b / AN) (b % AN) * spinRdm₂ up ψ s t (ao g (a / AN)) (ao g (a % AN)) (ao g (b / AN)) (ao g (b % AN)) ≤ ∑ i with spin up i = s, ∑ j with spin up j = t ∧ j ≠ i, ∫ (x : Config N), ww g ![x i, x j] * ψ x ^ 2
  have T := sum_le_sum (s := range 2) fun s _ => sum_le_sum (s := range 2) fun t _ => L s t
  --> T : ∑ i ∈ range 2, ∑ i_1 ∈ range 2, ∑ a ∈ range A2, ∑ b ∈ range A2, 2 * AX (Ael g) (a / AN) (a % AN) (b / AN) (b % AN) * spinRdm₂ up ψ i i_1 (ao g (a / AN)) (ao g (a % AN)) (ao g (b / AN)) (ao g (b % AN)) ≤ ∑ i ∈ range 2, ∑ i_1 ∈ range 2, ∑ i with spin up i = i, ∑ j with spin up j = i_1 ∧ j ≠ i, ∫ (x : Config N), ww g ![x i, x j] * ψ x ^ 2
  rw [← sum_pairs_by_spin] at T
  --> T : … ≤ ∑ i, ∑ j < i, ((∫ (x : Config N), ww g ![x i, x j] * ψ x ^ 2) + ∫ (x : Config N), ww g ![x j, x i] * ψ x ^ 2)
  refine le_of_mul_le_mul_left (le_trans (le_of_eq ?_) (T.trans (le_of_eq ?_))) two_pos
  --> ⊢ (2 * s4 AN …) = ∑ i ∈ range 2, ∑ i_1 ∈ range 2, ∑ a ∈ range A2, ∑ b ∈ range A2, 2 * AX (Ael g) (a / AN) (a % AN) (b / AN) (b % AN) * spinRdm₂ up ψ i i_1 (ao g (a / AN)) (ao g (a % AN)) (ao g (b / AN)) (ao g (b % AN))
  · have := s4_flat (n := AN) (fun a b c d => AX (Ael g) a b c d * gb (Fock.embed up ψ) (ao g a) (ao g b) (ao g c) (ao g d)) fun _ _ => 1
    --> this : ∑ p ∈ range (AN * AN), ∑ q ∈ range (AN * AN), 1 * (AX (Ael g) (p / AN) (p % AN) (q / AN) (q % AN) * gb (Fock.embed up ψ) (ao g (p / AN)) (ao g (p % AN)) (ao g (q / AN)) (ao g (q % AN))) = s4 AN fun a b c d => 1 * (AX (Ael g) a b c d * gb (Fock.embed up ψ) (ao g a) (ao g b) (ao g c) (ao g d))
    have e : (s4 AN fun a b c d => AX0 (Ael g) a b c d * gb (Fock.embed up ψ) (ao g a) (ao g b) (ao g c) (ao g d)) = s4 AN fun a b c d => AX (Ael g) a b c d * gb (Fock.embed up ψ) (ao g a) (ao g b) (ao g c) (ao g d) := by
      apply mul_left_cancel₀ (two_ne_zero' ℝ); rw [two_mul, two_mul]
      --> ⊢ (… + s4 AN fun a b c d => AX0 (Ael g) a b c d * …) = (s4 AN fun a b c d => AX (Ael g) a b c d * gb (Fock.embed up ψ) (ao g a) (ao g b) (ao g c) (ao g d)) + s4 AN fun a b c d => AX (Ael g) a b c d * gb (Fock.embed up ψ) (ao g a) (ao g b) (ao g c) (ao g d)
      conv_lhs => enter [2]; rw [s12, s34]
      --> ⊢ (… + s4 AN fun a b c d => AX0 (Ael g) b a d c * gb (Fock.embed up ψ) (ao g b) (ao g a) (ao g d) (ao g c)) = …
      rw [← s4_add, ← s4_add]; refine s4_cg _ _ fun a b c d => ?_
      --> a b c d : ℕ
      --> ⊢ AX0 (Ael g) a b c d * gb (Fock.embed up ψ) (ao g a) (ao g b) (ao g c) (ao g d) + AX0 (Ael g) b a d c * gb (Fock.embed up ψ) (ao g b) (ao g a) (ao g d) (ao g c) = AX (Ael g) a b c d * gb (Fock.embed up ψ) (ao g a) (ao g b) (ao g c) (ao g d) + AX (Ael g) a b c d * gb (Fock.embed up ψ) (ao g a) (ao g b) (ao g c) (ao g d)
      rw [gb_swap (ao g b), AX]; /-> ⊢ … + AX0 (Ael g) b a d c * … = (AX0 (Ael g) a b c d + AX0 (Ael g) b a d c) / 2 * … + (AX0 (Ael g) a b c d + AX0 (Ael g) b a d c) / 2 * gb (Fock.embed up ψ) (ao g a) (ao g b) (ao g c) (ao g d) -/ ring
    simp only [one_mul] at this; refine (congrArg (2 * ·) (e.trans this.symm)).trans ?_
    --> this : ∑ x ∈ range (AN * AN), ∑ x_1 ∈ range (AN * AN), AX (Ael g) (x / AN) (x % AN) (x_1 / AN) (x_1 % AN) * gb (Fock.embed up ψ) (ao g (x / AN)) (ao g (x % AN)) (ao g (x_1 / AN)) (ao g (x_1 % AN)) = s4 AN fun a b c d => AX (Ael g) a b c d * …
    --> ⊢ 2 * ∑ x ∈ range (AN * AN), ∑ x_1 ∈ range (AN * AN), AX (Ael g) (x / AN) (x % AN) (x_1 / AN) (x_1 % AN) * gb (Fock.embed up ψ) (ao g (x / AN)) (ao g (x % AN)) (ao g (x_1 / AN)) (ao g (x_1 % AN)) = …
    simp only [gb, g2, Fock.inner_destroy₂ _ _ hP hψ.rapid (tao _ _).rapid (tao _ _).rapid (tao _ _).rapid (tao _ _).rapid, sum_range_succ, sum_range_zero, zero_add, ← sum_add_distrib, mul_sum, A2]
    congr! 2; /-> a✝¹ : x✝¹ ∈ range (AN * AN);  a✝ : x✝ ∈ range (AN * AN)  ⊢ (long) -/ ring
  --> ⊢ ∑ i, ∑ j < i, ((∫ (x : Config N), ww g ![x i, x j] * ψ x ^ 2) + ∫ (x : Config N), ww g ![x j, x i] * ψ x ^ 2) = 2 * …
  · simp only [mul_sum]; congr! 2 with i _ j
    --> i : Fin N;  a✝¹ : i ∈ univ;  j : Fin N;  a✝ : j ∈ Iio i
    --> ⊢ (∫ (x : Config N), ww g ![x i, x j] * ψ x ^ 2) + ∫ (x : Config N), ww g ![x j, x i] * ψ x ^ 2 = 2 * ∫ (x : Config N), ww g ![x i, x j] * ψ x ^ 2
    have e (x y) : ww g ![x, y] = ww g ![y, x] := by simp [ww, mid, add_comm, norm_sub_rev x]
    rw [two_mul]; congr 2; ext x; /-> x : Config N  ⊢ ww g ![x j, x i] * ψ x ^ 2 = ww g ![x i, x j] * ψ x ^ 2 -/ rw [e]
lemma atoms (R : Rad.Facts) (O : Oct.Facts) (H : Pair.Facts) {N up} {ψ : Config N → ℝ} (hψ : Test ψ) (hP : Pauli up ψ) (h1 : inner ℝ (Fock.embed up ψ) (Fock.embed up ψ) = 1) :
    ∑ g ∈ range 10, ∑ a ∈ range AN, ∑ b ∈ range AN, AM g a b * ga (Fock.embed up ψ) (ao g a) (ao g b) - ∑ g ∈ range 10, AC g ≤ ∑ i, ∑ j ∈ Iio i, ∫ x, ru 15 ‖x i - x j‖ * ψ x ^ 2 := by
  rw [← sum_sub_distrib]; refine (sum_le_sum fun g hg => atom R H (mem_range.1 hg) hψ hP h1).trans ?_
  --> ⊢ ∑ i ∈ range 10, ∑ i_1, ∑ j < i_1, ∫ (x : Config N), ww i ![x i_1, x j] * ψ x ^ 2 ≤ …
  rw [sum_comm]; refine sum_le_sum fun i _ => ?_
  --> i : Fin N;  x✝ : i ∈ univ
  --> ⊢ ∑ x ∈ range 10, ∑ j < i, ∫ (x_1 : Config N), ww x ![x_1 i, x_1 j] * ψ x_1 ^ 2 ≤ …
  rw [sum_comm]; refine sum_le_sum fun j hj => ?_
  --> j : Fin N;  hj : j ∈ Iio i  ⊢ ∑ x ∈ range 10, … ≤ …
  have n := (mem_Iio.1 hj).ne'
  --> n : i ≠ j
  have k {V : Config N → ℝ} (h : Weight V) : Integrable fun x => V x * ψ x ^ 2 := by fun_prop
  rw [← integral_finsetSum _ fun g _ => k (www g n)]
  --> ⊢ ∫ (a : Config N), ∑ i_1 ∈ range 10, ww i_1 ![a i, a j] * ψ a ^ 2 ≤ …
  refine integral_mono_ae (integrable_finsetSum _ fun g _ => k (www g n)) (k (wru n)) (ae_distinct.mono fun x h => ?_)
  --> x : Config N;  h : ∀ (i j : Fin N), i ≠ j → x i ≠ x j
  --> ⊢ (fun a => ∑ i_1 ∈ range 10, ww i_1 ![a i, a j] * ψ a ^ 2) x ≤ (fun x => ru 15 ‖x i - x j‖ * ψ x ^ 2) x
  simp only [ww, ← sum_mul]
  --> ⊢ (∑ i_1 ∈ range 10, th i_1 (mid ![x i, x j])) * ru 15 ‖![x i, x j] 0 - ![x i, x j] 1‖ * ψ x ^ 2 ≤ ru 15 ‖x i - x j‖ * ψ x ^ 2
  exact mul_le_mul_of_nonneg_right (mul_le_of_le_one_left (ru_nn (norm_sub_pos_iff.2 (h i j n))) (th_sum O _)) (sq_nonneg _)
end AD
end
end

-- Module One
def One.Facts : Prop :=
  (((0 : ℝ) ≤ Numerics.«Tw») ∧ ((((0 : ℝ) ≤ Numerics.«Dw») ∧ (((2 : ℝ) * Numerics.«Dw») ≤ (Numerics.«Kap»))) ∧ (((10 : ℕ) * (Numerics.«AN»)) ≤ (Numerics.«BN»)))) ∧
  (Numerics.psd ((Numerics.«BN») + (Numerics.«BN»)) fun «a» «b» : ℕ => (if («a» < (Numerics.«BN»)) then (if («b» < (Numerics.«BN»)) then (Numerics.«Mcc» «a» «b») else (0 : ℝ)) else (if («b» < (Numerics.«BN»)) then (Numerics.«Myc» («a» - (Numerics.«BN»)) «b») else (Numerics.«Myy» («a» - (Numerics.«BN»)) («b» - (Numerics.«BN»)))))) ∧
  True
section
noncomputable section
namespace AD
open QM Real Finset Numerics
lemma block {n} {A B C : Mx} (h : psd (n + n) fun a b => if a < n then (if b < n then A a b else 0) else (if b < n then B (a - n) b else C (a - n) (b - n))) (x y : Sq) :
    0 ≤ bl n A x x + bl n B y x + bl n C y y := by
  refine (h fun i => if i < n then x i else y (i - n)).trans (le_of_eq ?_)
  --> ⊢ (∑ i ∈ range (n + n), ∑ j ∈ range (n + n), (if i < n then x i else y (i - n)) * (fun a b => if a < n then if b < n then A a b else 0 else if b < n then B (a - n) b else C (a - n) (b - n)) i j * if j < n then x j else y (j - n)) = …
  simp only [sum_range_add, bl, dt, mul_sum, ← sum_add_distrib]
  refine sum_congr rfl fun i hi => sum_congr rfl fun j hj => ?_
  --> i : ℕ;  hi : i ∈ range n;  j : ℕ;  hj : j ∈ range n  ⊢ (long)
  simp [mem_range.1 hi, mem_range.1 hj]; /-> ⊢ x i * A i j * x j + (y i * B i j * x j + y i * C i j * y j) = x i * (x j * A i j) + y i * (x j * B i j) + y i * (y j * C i j) -/ ring
def nl (B : Fn → Fn → ℝ) := wall B + ∑ k ∈ range ON, B (cb BN (OC k) ph) (cb BN (OC k) ph) + ∑ g ∈ range 10, ∑ a ∈ range AN, ∑ b ∈ range AN, AM g a b * B (ao g a) (ao g b)
lemma one_body (R : Rad.Facts) (O : Oct.Facts) (S : Res.Facts) (W : Win.Facts) (H : One.Facts) {u : Fn} (hu : Trial u) :
    wp ut u u ≤ kn u u / 2 + Kap * ip u u + nl (bu u) := by
  obtain ⟨c, w, hw, e, o⟩ := proj BN u hu
  --> c : Sq;  w : Space → ℝ;  hw : Trial w;  e : u = fun x => cb BN c ph x + w x
  --> o : ∀ i < BN, kn (ph i) w = 0
  have ts : Trial (cb BN c ph) := tcb tph
  have h1 := win_all W c hw e
  --> h1 : (bl BN WMM (fun a => ip (ph a) u) fun a => ip (ph a) u) + bl BN WNN (fun a => ip (ph a) u) c - ∑ l ∈ range WN, (∑ s ∈ range 2, 1 / rexp (Wal l s) / 2) * wp (cg (270 + l)) w w ≤ wall (bu u)
  have h2 := cover R O S hw o
  --> h2 : (1 + 1 / Al) * wp ut w w + ∑ l ∈ range WN, (∑ s ∈ range 2, 1 / rexp (Wal l s) / 2) * wp (cg (270 + l)) w w ≤ (1 / 2 - Tw) * kn w w + Dw * ip w w
  have h3 := cross R S hw c
  --> h3 : 2 * (wp ut (cb BN c ph) w - bl BN FD (fun i => ip (ph i) w) c) ≤ Al * (wp ut (cb BN c ph) (cb BN c ph) - 2 * bl BN FD (fun i => ip (ph i) (cb BN c ph)) c + bl BN FR c c) + wp ut w w / Al
  have h4 := mul_le_mul_of_nonneg_left (l1 S hw o) H.1.1
  --> h4 : Tw * ∑ k ∈ range BN, (dt BN (L1 k) fun i => ip (ph i) w) ^ 2 ≤ Tw * kn w w
  have h5 := mul_le_mul_of_nonneg_left (l2 S hu) (sub_nonneg.2 H.1.2.1.2)
  --> h5 : (Kap - 2 * Dw) * ∑ k ∈ range BN, (dt BN (L2 k) fun i => ip (ph i) u) ^ 2 ≤ (Kap - 2 * Dw) * ip u u
  have h6 := orth hw o c
  --> h6 : (kn (fun x => cb BN c ph x + w x) fun x => cb BN c ph x + w x) = bl BN TT c c + kn w w
  have h7 := wp_sq wut ts hw
  --> h7 : (wp ut (fun x => cb BN c ph x + w x) fun x => cb BN c ph x + w x) = wp ut (cb BN c ph) (cb BN c ph) + 2 * wp ut (cb BN c ph) w + wp ut w w
  have h8 : ip w w ≤ 2 * ip u u + 2 * ip (cb BN c ph) (cb BN c ph) := by
    generalize cb BN c ph = s at *
    --> s : Space → ℝ;  e : u = fun x => s x + w x;  ts : Trial s
    --> h3 : 2 * (wp ut s w - bl BN FD (fun i => ip (ph i) w) c) ≤ Al * (wp ut s s - 2 * bl BN FD (fun i => ip (ph i) s) c + bl BN FR c c) + wp ut w w / Al
    --> h6 : (kn (fun x => s x + w x) fun x => s x + w x) = bl BN TT c c + kn w w
    --> h7 : (wp ut (fun x => s x + w x) fun x => s x + w x) = wp ut s s + 2 * wp ut s w + wp ut w w
    --> ⊢ ip w w ≤ 2 * ip u u + 2 * ip s s
    unfold ip; rw [← integral_const_mul, ← integral_const_mul, ← integral_add (by fun_prop) (by fun_prop)]
    --> ⊢ ∫ (x : Space), w x * w x ≤ ∫ (a : Space), 2 * (u a * u a) + 2 * (s a * s a)
    exact integral_mono (by fun_prop) (by fun_prop) fun x => by simp only [e]; /-> x : Space  ⊢ w x * w x ≤ 2 * ((s x + w x) * (s x + w x)) + 2 * (s x * s x) -/ linarith [sq_nonneg (2 * s x + w x)]
  rw [← e] at h6 h7
  --> h6 : kn u u = bl BN TT c c + kn w w
  --> h7 : wp ut u u = wp ut (cb BN c ph) (cb BN c ph) + 2 * wp ut (cb BN c ph) w + wp ut w w
  rw [cb_ip ts tph] at h8
  --> h8 : ip w w ≤ 2 * ip u u + 2 * dt BN c fun i => ip (ph i) (cb BN c ph)
  replace h8 := mul_le_mul_of_nonneg_left h8 H.1.2.1.1
  --> h8 : Dw * ip w w ≤ Dw * (2 * ip u u + 2 * dt BN c fun i => ip (ph i) (cb BN c ph))
  have U : wp ut (cb BN c ph) (cb BN c ph) = bl BN UU c c := by simp only [wp2 wut tph tph, uu, bl]
  rw [U] at h3 h7
  --> h3 : … ≤ Al * (bl BN UU c c - … + bl BN FR c c) + wp ut w w / Al
  --> h7 : wp ut u u = bl BN UU c c + 2 * wp ut (cb BN c ph) w + wp ut w w
  obtain ⟨y, hy⟩ : ∃ y : Sq, ∀ a, ip (ph a) u = y a := ⟨_, fun _ => rfl⟩
  obtain ⟨s, hs⟩ : ∃ s : Sq, ∀ a, dt BN c (SS a) = s a := ⟨_, fun _ => rfl⟩
  have hs' (a) : ip (ph a) (cb BN c ph) = s a := by simp only [ip_cb (tph a) tph, ss, hs]
  have hs2 (a) : dt BN c (SS · a) = s a := by simp only [ss_comm _ a, hs]
  have hz (a) : ip (ph a) w = y a - s a := by rw [← hy, e, ip_add ts hw (tph a), hs']; /-> ⊢ ip (ph a) w = s a + ip (ph a) w - s a -/ ring
  have sl (A x) : bl BN A (fun a => y a - s a) x = bl BN A y x - bl BN A s x := by simp only [bl, dt, sub_mul, sum_sub_distrib]
  simp only [hy, hz, hs', sl, dt_sub] at h1 h3 h4 h5 h8
  --> h1 : (bl BN WMM (fun a => y a) fun a => y a) + bl BN WNN (fun a => y a) c - … ≤ wall (bu u)
  --> h3 : 2 * (wp ut (cb BN c ph) w - (bl BN FD y c - bl BN FD s c)) ≤ Al * (bl BN UU c c - 2 * bl BN FD (fun i => s i) c + bl BN FR c c) + wp ut w w / Al
  --> h4 : Tw * ∑ x ∈ range BN, (dt BN (L1 x) y - dt BN (L1 x) s) ^ 2 ≤ Tw * kn w w
  --> h5 : (Kap - 2 * Dw) * ∑ x ∈ range BN, (dt BN (L2 x) fun i => y i) ^ 2 ≤ (Kap - 2 * Dw) * ip u u
  --> h8 : Dw * ip w w ≤ Dw * (2 * ip u u + 2 * dt BN c fun i => s i)
  have Y (x z) : bl BN YY x z = Tw * ∑ k ∈ range BN, dt BN (L1 k) x * dt BN (L1 k) z := by
    unfold YY; /-> ⊢ bl BN (fun a b => Tw * ∑ k ∈ range BN, Mz (L1t a k) (L1t b k)) x z = … -/ simp only [L1t, bl, mz, dt_add, dt_mul, dt_sum, dt_mulr, dt_comm (y := L1 _), dt_comm (y := L2 _)]
  have Y2 (a) : dt BN c (YS a) = dt BN s (YY a) := by
    unfold YS; simp only [mz, dt_sum, dt_mul, hs2]; /-> ⊢ ∑ x ∈ range BN, YY a x * s x = dt BN s (YY a) -/ exact dt_comm
  have m1 : bl BN Mcc c c = 1 / 2 * bl BN TT c c - (1 + Al) * bl BN UU c c - 2 * Dw * dt BN c s - Al * bl BN FR c c + (bl BN YY s s + (2 + 2 * Al) * bl BN FD s c) := by
    unfold Mcc; simp only [bl, dt_add, dt_sub, dt_mul, dt_sum, dt_mulr, hs, hs2]; rw [dt_def]; simp only [YR, dt_add, dt_mul, Y2]
  have m2 : bl BN Myc y c = bl BN WNN y c - 2 * bl BN FD y c - 2 * bl BN YY y s := by
    unfold Myc; /-> ⊢ bl BN (fun a b => WNN a b - 2 * FD a b - 2 * YS a b) y c = bl BN WNN y c - 2 * bl BN FD y c - 2 * bl BN YY y s -/ simp only [bl, dt_add, dt_sub, dt_mul, Y2]
  have m3 : bl BN Myy y y = bl BN YY y y + (Kap - 2 * Dw) * ∑ k ∈ range BN, dt BN (L2 k) y ^ 2 + bl BN WMM y y + ∑ k ∈ range ON, bu u (cb BN (OC k) ph) (cb BN (OC k) ph) + ∑ g ∈ range 10, ∑ a ∈ range AN, ∑ b ∈ range AN, AM g a b * bu u (ao g a) (ao g b) := by
    rw [← bl_sq]; unfold Myy; simp only [bl, dt_add, dt_mul, mz, L2t]; congr 1; congr 1
    --> ⊢ (dt BN y fun i => dt BN y fun i_1 => ∑ k ∈ range ON, OC k i * OC k i_1) = …
    · simp only [dt_sum, dt_mul, dt_mulr, bu, cb_ip hu tph, hy, dt_comm (y := OC _)]
    --> ⊢ (dt BN y fun i => dt BN y fun i_1 => ∑ g ∈ range 10, ∑ i_2 ∈ range AN, if g * AN + i_2 = i then ∑ j ∈ range AN, if g * AN + j = i_1 then AM g i_2 j else 0 else 0) = …
    · simp only [dt_sum (s := range 10)]; refine sum_congr rfl fun g hg => ?_
      --> g : ℕ;  hg : g ∈ range 10  ⊢ (dt BN y fun i => dt BN y fun i_1 => …) = …
      have l (i) (hi : i < AN) : g * AN + i < BN := by have := H.1.2.2; have := mem_range.1 hg; /-> this✝ : 10 * AN ≤ BN;  this : g < 10 -/ nlinarith
      rw [dt_swap]; simp only [dt_scat l]
      --> ⊢ (dt BN y fun j => dt AN (fun i => ∑ j_1 ∈ range AN, if g * AN + j_1 = j then AM g i j_1 else 0) fun i => y (g * AN + i)) = …
      simp only [dt_comm (y := fun i => y (g * AN + i))]; rw [dt_swap]; simp only [dt_scat l]
      --> ⊢ (dt AN (fun i => y (g * AN + i)) fun j => dt AN (AM g j) fun i => y (g * AN + i)) = …
      simp only [dt, mul_sum, bu, ao, hy]; congr! 2; /-> a✝¹ : x✝¹ ∈ range AN;  a✝ : x✝ ∈ range AN  ⊢ y (g * AN + x✝¹) * (AM g x✝¹ x✝ * y (g * AN + x✝)) = AM g x✝¹ x✝ * (y (g * AN + x✝¹) * y (g * AN + x✝)) -/ ring
  have P := block H.2.1 c y
  --> P : 0 ≤ bl BN Mcc c c + bl BN Myc y c + bl BN Myy y y
  rw [m1, m2, m3, Y, Y, Y] at P
  simp only [show ∀ a b : ℝ, (a - b) ^ 2 = a * a - 2 * (a * b) + b * b by intros; ring, sum_add_distrib, sum_sub_distrib, ← mul_sum] at h4
  --> h4 : Tw * (∑ x ∈ range BN, dt BN (L1 x) y * dt BN (L1 x) y - 2 * ∑ i ∈ range BN, dt BN (L1 i) y * dt BN (L1 i) s + ∑ x ∈ range BN, dt BN (L1 x) s * dt BN (L1 x) s) ≤ Tw * kn w w
  rw [nl, h6, h7]; /-> ⊢ bl BN UU c c + 2 * wp ut (cb BN c ph) w + wp ut w w ≤ (bl BN TT c c + kn w w) / 2 + Kap * ip u u + (wall (bu u) + ∑ k ∈ range ON, bu u (cb BN (OC k) ph) (cb BN (OC k) ph) + ∑ g ∈ range 10, ∑ a ∈ range AN, ∑ b ∈ range AN, AM g a b * bu u (ao g a) (ao g b)) -/ linear_combination P + h8 + h1 + h2 + h3 + h4 + h5
section
variable {ψ : Config 70 → ℝ}
def LF (ψ : Config 70 → ℝ) (q : Fn → ℝ) (Q : ℝ) := ∃ F : Fin 70 → ℝ, (∀ i, (Slice.one i).Lifts ψ q (F i)) ∧ ∑ i, F i = Q
lemma LF.add {q r Q R} (a : LF ψ q Q) (b : LF ψ r R) : LF ψ (fun u => q u + r u) (Q + R) := by
  obtain ⟨F, a, rfl⟩ := a; obtain ⟨G, b, rfl⟩ := b; /-> F : Fin 70 → ℝ;  a : ∀ (i : Fin 70), (Slice.one i).Lifts ψ q (F i);  G : Fin 70 → ℝ;  b : ∀ (i : Fin 70), (Slice.one i).Lifts ψ r (G i)  ⊢ LF ψ (fun u => q u + r u) (∑ i, F i + ∑ i, G i) -/ exact ⟨_, fun i => (a i).add (b i), sum_add_distrib⟩
lemma LF.mul {q Q} (c : ℝ) (a : LF ψ q Q) : LF ψ (fun u => c * q u) (c * Q) := by
  obtain ⟨F, a, rfl⟩ := a; /-> F : Fin 70 → ℝ;  a : ∀ (i : Fin 70), (Slice.one i).Lifts ψ q (F i)  ⊢ LF ψ (fun u => c * q u) (c * ∑ i, F i) -/ exact ⟨_, fun i => (a i).const_mul c, (mul_sum _ _ _).symm⟩
lemma LF.sum {q : ℕ → Fn → ℝ} {Q : Sq} (n) (a : ∀ k, LF ψ (q k) (Q k)) : LF ψ (fun u => ∑ k ∈ range n, q k u) (∑ k ∈ range n, Q k) := by
  choose F a b using a; /-> F : ℕ → Fin 70 → ℝ;  a : ∀ (k : ℕ) (i : Fin 70), (Slice.one i).Lifts ψ (q k) (F k i);  b : ∀ (k : ℕ), ∑ i, F k i = Q k -/ exact ⟨_, fun i => .sum _ fun k _ => a k i, by rw [sum_comm]; /-> ⊢ ∑ y ∈ range n, ∑ x, F y x = ∑ k ∈ range n, Q k -/ simp only [b]⟩
lemma lf_nl (hψ : Test ψ) (hP : Pauli 35 ψ) : LF ψ (fun u => nl (bu u)) (nl (ga (Fock.embed 35 ψ))) := by
  have b {f g : Fn} (hf : Trial f) (hg : Trial g) : LF ψ (fun u => bu u f g) (ga (Fock.embed 35 ψ) f g) :=
    ⟨_, fun i => (Slice.one i).lifts_overlaps hψ.rapid (by fun_prop) (by fun_prop), by
      --> f g : Space → ℝ;  hf : Trial f;  hg : Trial g
      --> ⊢ ∑ i, (Slice.one i).rdm ψ f g = ga (Fock.embed 35 ψ) f g
      rw [sum_by_spin 35]; /-> ⊢ ∑ s ∈ range 2, ∑ i with spin 35 i = s, (Slice.one i).rdm ψ f g = ga (Fock.embed 35 ψ) f g -/ simp [sum_range_succ, ga, g1, Fock.inner_destroy₁ _ hP hψ.rapid hf.rapid hg.rapid, spinRdm₁]⟩
  exact ((LF.sum _ fun l => .sum _ fun s => .sum _ fun k => ((b (twv _ _ _) (by fun_prop)).mul _).add (.sum _ fun j => (b (twv _ _ _) (twv _ _ _)).mul _)).add
    (.sum _ fun k => b (tcb tph) (tcb tph))).add (.sum _ fun g => .sum _ fun a => .sum _ fun c => (b (tao _ _) (tao _ _)).mul _)
lemma nn_embed {N up} {ψ : Config N → ℝ} (hψ : Test ψ) (hP : Pauli up ψ) (j c) : inner ℝ (nn (cg j) c (Fock.embed up ψ)) (nn (cg j) c (Fock.embed up ψ)) = ∫ x, (∑ i, cg j (x i) - c) ^ 2 * ψ x ^ 2 := by
  have tg := tcg j
  --> tg : Trial (cg j)
  have hC := cg_le j
  --> hC : ∀ (y : Space), |cg j y| ≤ 1
  generalize cg j = g at *
  --> g : Space → ℝ;  tg : Trial g;  hC : ∀ (y : Space), |g y| ≤ 1
  --> ⊢ inner ℝ (nn g c (Fock.embed up ψ)) (nn g c (Fock.embed up ψ)) = ∫ (x : Config N), (∑ i, g (x i) - c) ^ 2 * ψ x ^ 2
  have m := tg.rapid.measurable
  --> m : Measurable g
  have r (s) {φ : Config N → ℝ} (h : Rapid φ) : Rapid fun x => (∑ i with spin up i = s, g (x i)) * φ x := by fun_prop
  have h := hψ.rapid
  --> h : Rapid ψ
  simp only [nn, inner_sub_left, inner_add_left, real_inner_smul_left, Fock.inner_number _ _ _ m hC, map_sub, map_add, map_smul]
  simp only [Fock.number_embed _ h m hC, Fock.number_embed _ (r _ h) m hC, inner_sub_right, inner_add_right, real_inner_smul_right, Fock.inner_embed hP h h, Fock.inner_embed hP h (r _ h), Fock.inner_embed hP h (r _ (r _ h))]
  simp (disch := fun_prop) only [← integral_const_mul, ← integral_add, ← integral_sub]
  congr 1; ext x; rw [sum_by_spin up]; simp only [sum_range_succ, sum_range_zero]; /-> x : Config N  ⊢ (long) -/ ring
lemma lower (R : Rad.Facts) (O : Oct.Facts) (S : Res.Facts) (W : Win.Facts) (H : One.Facts) (P : Pair.Facts) (N : Ons.Facts) : Elo ≤ quantity := by
  refine (regular_molecule 70 35 nuclei).le_groundEnergy_iff_states.2 fun ψ ⟨a, b, hP, n⟩ => ?_
  --> ψ : (Fin 70 → Space) → ℝ;  x✝ : (molecule 70 35 nuclei).IsState ψ;  a : ContDiff ℝ (↑⊤) ψ
  --> b : HasCompactSupport ψ;  hP : (molecule 70 35 nuclei).Allowed ψ
  --> n : ∫ (x : Fin 70 → Space), ψ x ^ 2 = 1  ⊢ Elo ≤ (molecule 70 35 nuclei).energy ψ
  have hψ : Test ψ := ⟨a, b⟩
  replace hP : Pauli 35 ψ := hP
  have n1 : inner ℝ (Fock.embed 35 ψ) (Fock.embed 35 ψ) = 1 := by rw [Fock.inner_embed hP hψ.rapid hψ.rapid]; /-> ⊢ ∫ (x : Config 70), ψ x * ψ x = 1 -/ simpa only [sq] using n
  obtain ⟨F, l, e⟩ := lf_nl hψ hP
  --> F : Fin 70 → ℝ;  l : ∀ (i : Fin 70), (Slice.one i).Lifts ψ (fun u => nl (bu u)) (F i)
  --> e : ∑ i, F i = nl (ga (Fock.embed 35 ψ))
  have h1 (i : Fin 70) := ((Slice.one i).lifts_mean hψ.rapid wut).le ((((lifts_gradSq hψ i (w := fun _ => 1) (by fun_prop)).div_const 2).add (((Slice.one i).lifts_sq hψ.rapid).const_mul Kap)).add (l i)) fun x => by
    --> i : Fin 70;  x : Config 70
    --> ⊢ ∫ (y : Space), ut y * (fun y => ψ ((Slice.one i).put x y)) y ^ 2 ≤ ((∫ (y : Space), 1 * gradSq (fun y => ψ ((Slice.one i).put x y)) y) / 2 + Kap * ∫ (y : Space), (fun y => ψ ((Slice.one i).put x y)) y ^ 2) + nl (bu fun y => ψ ((Slice.one i).put x y))
    have t := ((Slice.one i).test hψ x).trial
    --> t : Trial fun y => ψ ((Slice.one i).put x y)
    have := one_body R O S W H t
    --> this : (wp ut (fun y => ψ ((Slice.one i).put x y)) fun y => ψ ((Slice.one i).put x y)) ≤ ((kn (fun y => ψ ((Slice.one i).put x y)) fun y => ψ ((Slice.one i).put x y)) / 2 + Kap * ip (fun y => ψ ((Slice.one i).put x y)) fun y => ψ ((Slice.one i).put x y)) + nl (bu fun y => ψ ((Slice.one i).put x y))
    rw [kn_self t] at this; /-> this : … ≤ ((∫ (x_1 : Space), gradSq … x_1) / 2 + …) + … -/ simpa only [wp, ip, sq, one_mul] using this
  --> h1 : ∀ (i : Fin 70), ∫ (x : Config 70), ut ((Slice.one i).get x) * ψ x ^ 2 ≤ ((∫ (x : Config 70), 1 * gradSqOf i ψ x) / 2 + Kap * ∫ (x : Config 70), ψ x ^ 2) + F i
  have h2 := sum_le_sum (s := univ) fun i _ => h1 i
  --> h2 : ∑ i, ∫ (x : Config 70), ut ((Slice.one i).get x) * ψ x ^ 2 ≤ ∑ i, (((∫ (x : Config 70), 1 * gradSqOf i ψ x) / 2 + Kap * ∫ (x : Config 70), ψ x ^ 2) + F i)
  simp only [show ∀ (i : Fin 70) x, (Slice.one i).get x = x i from fun _ _ => rfl, one_mul, n, sum_add_distrib, e, nl, sum_const, card_univ, Fintype.card_fin, nsmul_eq_mul] at h2
  --> h2 : ∑ x, ∫ (x_1 : Config 70), ut (x_1 x) * ψ x_1 ^ 2 ≤ ∑ x, (∫ (x_1 : Config 70), gradSqOf x ψ x_1) / 2 + ↑70 * (Kap * 1) + (wall (ga (Fock.embed 35 ψ)) + ∑ k ∈ range ON, ga (Fock.embed 35 ψ) (cb BN (OC k) ph) (cb BN (OC k) ph) + ∑ g ∈ range 10, ∑ a ∈ range AN, ∑ b ∈ range AN, AM g a b * ga (Fock.embed 35 ψ) (ao g a) (ao g b))
  have h3 := atoms R O P hψ hP n1
  --> h3 : ∑ g ∈ range 10, ∑ a ∈ range AN, ∑ b ∈ range AN, AM g a b * ga (Fock.embed 35 ψ) (ao g a) (ao g b) - ∑ g ∈ range 10, AC g ≤ ∑ i, ∑ j < i, ∫ (x : Config 70), ru 15 ‖x i - x j‖ * ψ x ^ 2
  have h4 : wall _ ≤ _ := sum_le_sum fun l hl => win_many W (mem_range.1 hl) (Fock.embed 35 ψ)
  --> h4 : wall (ga (Fock.embed 35 ψ)) ≤ ∑ i ∈ range WN, Wt i / 2 * inner ℝ (nn (cg (270 + i)) (wc i) (Fock.embed 35 ψ)) (nn (cg (270 + i)) (wc i) (Fock.embed 35 ψ))
  simp only [nn_embed hψ hP] at h4
  --> h4 : wall (ga (Fock.embed 35 ψ)) ≤ ∑ x ∈ range WN, Wt x / 2 * ∫ (x_1 : Config 70), (∑ i, cg (270 + x) (x_1 i) - wc x) ^ 2 * ψ x_1 ^ 2
  have h5 := sum_le_sum (s := range ON) fun k _ => ga_le n1 (tcb (n := BN) (v := OC k) tph)
  --> h5 : ∑ i ∈ range ON, ga (Fock.embed 35 ψ) (cb BN (OC i) ph) (cb BN (OC i) ph) ≤ ∑ i ∈ range ON, 2 * ip (cb BN (OC i) ph) (cb BN (OC i) ph)
  simp only [ip2 tph tph, ss, dt, ← mul_sum] at h5
  --> h5 : … ≤ 2 * ∑ i ∈ range ON, ∑ x ∈ range BN, OC i x * ∑ x_1 ∈ range BN, OC i x_1 * SS x x_1
  have k {V : Config 70 → ℝ} (h : Weight V) : HI (fun x => V x * ψ x ^ 2) _ := ⟨by fun_prop, rfl⟩
  --> k : ∀ {V : Config 70 → ℝ}, Weight V → HI (fun x => V x * ψ x ^ 2) (∫ (x : Config 70), (fun x => V x * ψ x ^ 2) x)
  have sm {ι : Type} (s : Finset ι) {f : ι → Config 70 → ℝ} {t : ι → ℝ} (h : ∀ i ∈ s, HI (f i) (t i)) : HI (fun x => ∑ i ∈ s, f i x) (∑ i ∈ s, t i) :=
    ⟨integrable_finsetSum _ fun i hi => (h i hi).1, (integral_finsetSum _ fun i hi => (h i hi).1).trans (sum_congr rfl fun i hi => (h i hi).2)⟩
  have i1 := sm univ fun i _ => sm (Iio i) fun j hj => k (wru (mem_Iio.1 hj).ne')
  --> i1 : HI (fun x => ∑ i, ∑ i_1 < i, ru 15 ‖x i - x i_1‖ * ψ x ^ 2) (∑ i, ∑ i_1 < i, ∫ (x : Config 70), (fun x => ru 15 ‖x i - x i_1‖ * ψ x ^ 2) x)
  have i2 := sm univ fun (i : Fin 70) _ => k (V := fun x => ut (x i)) (by unfold ut ua ru; /-> i : Fin 70;  x✝ : i ∈ univ  ⊢ Weight fun x => ∑ a ∈ range 15, ∑ k ∈ range 3, RQ a k * (1 / ‖x i - nu a‖ - softCoulomb √(RV a k) ‖x i - nu a‖) -/ fun_prop)
  --> i2 : HI (fun x => ∑ i, ut (x i) * ψ x ^ 2) (∑ i, ∫ (x : Config 70), (fun x => ut (x i) * ψ x ^ 2) x)
  have i3 := HI.dt (n := WN) (fun l => Wt l / 2) fun l _ => k (V := fun x => (∑ i, cg (270 + l) (x i) - wc l) ^ 2) (by have := tcg (270 + l); generalize cg (270 + l) = g at *; /-> l : ℕ;  x✝ : l < WN;  g : Space → ℝ;  this : Trial g  ⊢ Weight fun x => (∑ i, g (x i) - wc l) ^ 2 -/ fun_prop)
  --> i3 : HI (fun x => dt WN (fun l => Wt l / 2) fun x_1 => (∑ i, cg (270 + x_1) (x i) - wc x_1) ^ 2 * ψ x ^ 2) (dt WN (fun l => Wt l / 2) fun l => ∫ (x : Config 70), (fun x => (∑ i, cg (270 + l) (x i) - wc l) ^ 2 * ψ x ^ 2) x)
  have i4 := (k (V := fun _ => Enn - Eref) (by fun_prop)).1
  --> i4 : Integrable (fun x => (Enn - Eref) * ψ x ^ 2) volume
  have wm := (regular_molecule 70 35 nuclei).weight
  --> wm : Weight (molecule 70 35 nuclei).potential
  have h6 := integral_mono (((i1.1.sub i2.1).add i3.1).add i4) (k wm).1 fun x => by
    --> x : Config 70
    --> ⊢ ((((fun x => ∑ i, ∑ i_1 < i, ru 15 ‖x i - x i_1‖ * ψ x ^ 2) - fun x => ∑ i, ut (x i) * ψ x ^ 2) + fun x => dt WN (fun l => Wt l / 2) fun x_1 => (∑ i, cg (270 + x_1) (x i) - wc x_1) ^ 2 * ψ x ^ 2) + fun x => (Enn - Eref) * ψ x ^ 2) x ≤ (molecule 70 35 nuclei).potential x * ψ x ^ 2
    simp only [Pi.add_apply, Pi.sub_apply, dt_mulr, ← sum_mul, ← sub_mul, ← add_mul]
    --> ⊢ ((∑ i, ∑ i_1 < i, ru 15 ‖x i - x i_1‖ - ∑ i, ut (x i) + dt WN (fun l => Wt l / 2) fun i => (∑ i_1, cg (270 + i) (x i_1) - wc i) ^ 2) + (Enn - Eref)) * ψ x ^ 2 ≤ …
    exact mul_le_mul_of_nonneg_right (ons N x) (sq_nonneg _)
  --> h6 : ∫ (x : Config 70), ((((fun x => ∑ i, ∑ i_1 < i, ru 15 ‖x i - x i_1‖ * ψ x ^ 2) - fun x => ∑ i, ut (x i) * ψ x ^ 2) + fun x => dt WN (fun l => Wt l / 2) fun x_1 => (∑ i, cg (270 + x_1) (x i) - wc x_1) ^ 2 * ψ x ^ 2) + fun x => (Enn - Eref) * ψ x ^ 2) x ≤ ∫ (x : Config 70), (molecule 70 35 nuclei).potential x * ψ x ^ 2
  rw [integral_add' ((i1.1.sub i2.1).add i3.1) i4, integral_add' (i1.1.sub i2.1) i3.1, integral_sub' i1.1 i2.1, i1.2, i2.2, i3.2, integral_const_mul, n, dt] at h6
  --> h6 : (((∑ i, ∑ i_1 < i, ∫ (x : Config 70), (fun x => ru 15 ‖x i - x i_1‖ * ψ x ^ 2) x) - ∑ i, ∫ (x : Config 70), (fun x => ut (x i) * ψ x ^ 2) x) + ∑ i ∈ range WN, Wt i / 2 * ∫ (x : Config 70), (fun x => (∑ i_1, cg (270 + i) (x i_1) - wc i) ^ 2 * ψ x ^ 2) x) + (Enn - Eref) * 1 ≤ …
  rw [energy_eq wm hψ.trial, Elo]
  --> ⊢ Enn - Eref - 70 * Kap - ∑ g ∈ range 10, AC g - 2 * ∑ k ∈ range ON, ∑ a ∈ range BN, OC k a * ∑ b ∈ range BN, OC k b * SS a b ≤ ∑ i, (∫ (x : Config 70), gradSqOf i ψ x) / (2 * (molecule 70 35 nuclei).mass i) + ∫ (x : Fin 70 → Space), (molecule 70 35 nuclei).potential x * ψ x ^ 2
  simp only [show ∀ i, (molecule 70 35 nuclei).mass i = 1 from fun _ => rfl, mul_one]
  --> ⊢ … ≤ ∑ x, (∫ (x_1 : Config 70), gradSqOf x ψ x_1) / 2 + …
  push_cast at h2; /-> h2 : … ≤ … + 70 * (Kap * 1) + … -/ linarith
end
end AD
end
end

-- Module Main
def Main.Facts : Prop :=
  ((Numerics.«Eup») < (-(464.25 : ℝ))) ∧
  ((-(491.492 : ℝ)) ≤ (Numerics.«Elo»)) ∧
  True
theorem Facts.Up (h : _root_.Facts) : Up.Facts :=
  ⟨h.1, trivial⟩
theorem Facts.Rad (h : _root_.Facts) : Rad.Facts :=
  ⟨h.2.1, h.2.2.1, h.2.2.2.1, trivial⟩
theorem Facts.Oct (h : _root_.Facts) : Oct.Facts :=
  ⟨h.2.2.2.2.1, h.2.2.2.2.2.1, h.2.2.2.2.2.2.1, trivial⟩
theorem Facts.Res (h : _root_.Facts) : Res.Facts :=
  ⟨h.2.2.2.2.2.2.2.1, h.2.2.2.2.2.2.2.2.1, h.2.2.2.2.2.2.2.2.2.1, h.2.2.2.2.2.2.2.2.2.2.1, h.2.2.2.2.2.2.2.2.2.2.2.1, trivial⟩
theorem Facts.Ons (h : _root_.Facts) : Ons.Facts :=
  ⟨h.2.2.2.2.2.2.2.2.2.2.2.2.1, h.2.2.2.2.2.2.2.2.2.2.2.2.2.1, h.2.2.2.2.2.2.2.2.2.2.2.2.2.2.1, trivial⟩
theorem Facts.Win (h : _root_.Facts) : Win.Facts :=
  ⟨h.2.2.2.2.2.2.2.2.2.2.2.2.2.2.2.1, trivial⟩
theorem Facts.Pair (h : _root_.Facts) : Pair.Facts := …  -- left out, as it's much like another proof
theorem Facts.One (h : _root_.Facts) : One.Facts := …  -- left out, as it's much like another proof
theorem Facts.Main (h : _root_.Facts) : Main.Facts :=
  ⟨h.2.2.2.2.2.2.2.2.2.2.2.2.2.2.2.2.2.2.2.2.2.2.1, h.2.2.2.2.2.2.2.2.2.2.2.2.2.2.2.2.2.2.2.2.2.2.2.1, trivial⟩
section
theorem main : Facts → Claim (-491.492) ∧ ¬Claim (-464.25) := fun h =>
  ⟨le_trans h.Main.2.1 (AD.lower h.Rad h.Oct h.Res h.Win h.One h.Pair h.Ons), not_le.2 (lt_of_le_of_lt (AD.upper h.Up) h.Main.1)⟩
end
```
